# Turning BeN²⁺ into BN³⁺: bounds proved in Lean

## Problem

I want rigorous lower and upper bounds on the change in the ground-state energy of BeN²⁺ with its nuclei 3.375 bohr apart when the charge of Be2 rises to 5, in hartree. It keeps its 9 electrons, and no nucleus moves. The number after an element's symbol is that nucleus's place in the list, counted from 1. The Hamiltonian is the nonrelativistic Coulomb one, with fixed point nuclei, and each energy includes their repulsion. The Lean file below gives their positions in bohr. Each energy is the infimum over states of every spin.

## Result

The exact value is between -9.05834 and -8.40464. The bounds differ by 7.2% of the size of the lower one.

## The claim in Lean 4

```lean
import Mathlib

open MeasureTheory

abbrev Space := EuclideanSpace ℝ (Fin 3)

/-- `N` quantum particles: their masses, their potential energy, and a condition on their wave function. -/
structure Particles (N : ℕ) where
  mass : Fin N → ℝ
  potential : (Fin N → Space) → ℝ
  Allowed : ((Fin N → Space) → ℝ) → Prop

def Particles.IsState {N : ℕ} (S : Particles N) (ψ : (Fin N → Space) → ℝ) : Prop :=
  ContDiff ℝ (⊤ : ℕ∞) ψ ∧ HasCompactSupport ψ ∧ S.Allowed ψ ∧ ∫ x, ψ x ^ 2 = 1

noncomputable def kinetic {N : ℕ} (mass : Fin N → ℝ) (ψ : (Fin N → Space) → ℝ)
    (x : Fin N → Space) : ℝ :=
  ∑ i, ∑ k, fderiv ℝ ψ x (Pi.single i (EuclideanSpace.single k 1)) ^ 2 / (2 * mass i)

noncomputable def Particles.energy {N : ℕ} (S : Particles N) (ψ : (Fin N → Space) → ℝ) : ℝ :=
  ∫ x, (kinetic S.mass ψ x + S.potential x * ψ x ^ 2)

noncomputable def Particles.groundEnergy {N : ℕ} (S : Particles N) : ℝ :=
  sInf (S.energy '' {ψ | S.IsState ψ})

/-- The Pauli principle for electrons, of which the first `up` have spin up and the rest spin down. -/
def Pauli {N : ℕ} (up : ℕ) (ψ : (Fin N → Space) → ℝ) : Prop :=
  ∀ i j : Fin N, i ≠ j → (i.val < up ↔ j.val < up) → ∀ x, ψ (x ∘ Equiv.swap i j) = -ψ x

/-- The Coulomb energy of electrons at `x`, among nuclei given as (charge, position). -/
noncomputable def coulomb {N : ℕ} (nuclei : List (ℝ × Space)) (x : Fin N → Space) : ℝ :=
  ∑ i, ((∑ j ∈ Finset.Iio i, 1 / ‖x i - x j‖) - (nuclei.map fun n => n.1 / ‖x i - n.2‖).sum)

/-- The Coulomb repulsion of the nuclei, with each pair counted once. -/
noncomputable def nuclearRepulsion : List (ℝ × Space) → ℝ
  | [] => 0
  | n :: rest => (rest.map fun m => n.1 * m.1 / ‖n.2 - m.2‖).sum + nuclearRepulsion rest

/-- `N` electrons, `up` of them with spin up, among fixed nuclei. -/
noncomputable def molecule (N up : ℕ) (nuclei : List (ℝ × Space)) : Particles N where
  mass _ := 1
  potential x := coulomb nuclei x + nuclearRepulsion nuclei
  Allowed := Pauli up

/-- The same particles, with a further condition on their wave function. -/
def Particles.restrict {N : ℕ} (S : Particles N) (P : ((Fin N → Space) → ℝ) → Prop) : Particles N :=
  { S with Allowed := fun ψ => S.Allowed ψ ∧ P ψ }

/-- The same particles, with `V` added to their potential energy. -/
def Particles.perturb {N : ℕ} (S : Particles N) (V : (Fin N → Space) → ℝ) : Particles N :=
  { S with potential := fun x => S.potential x + V x }

/-- The energy levels, by the min-max principle. They are counted from 0, with multiplicity. -/
noncomputable def Particles.level {N : ℕ} (S : Particles N) (k : ℕ) : ℝ :=
  sInf {E | ∃ ψ : Fin (k + 1) → (Fin N → Space) → ℝ, ∀ c : Fin (k + 1) → ℝ, ∑ a, c a ^ 2 = 1 →
    S.IsState (∑ a, c a • ψ a) ∧ S.energy (∑ a, c a • ψ a) ≤ E}

noncomputable def mean {N : ℕ} (f ψ : (Fin N → Space) → ℝ) : ℝ :=
  ∫ x, f x * ψ x ^ 2

/-- The value of `A` in the ground state, or its least value if there are several: the lower limit of
`A ψ` as the energy of `ψ` tends to the lowest. -/
noncomputable def Particles.groundValue {N : ℕ} (S : Particles N) (A : ((Fin N → Space) → ℝ) → ℝ) : ℝ :=
  sSup {a | ∃ ε > 0, ∀ ψ, S.IsState ψ → S.energy ψ ≤ S.groundEnergy + ε → a ≤ A ψ}

noncomputable def changed : List (ℝ × Space) :=
  [(7, !₂[0, 0, -1.227]), (5, !₂[0, 0, 2.148])]

noncomputable def nuclei : List (ℝ × Space) :=
  [(7, !₂[0, 0, -1.227]), (4, !₂[0, 0, 2.148])]

noncomputable def quantity : ℝ :=
  (molecule 9 5 changed).groundEnergy
    - (molecule 9 5 nuclei).groundEnergy

def Claim (bound : ℝ) : Prop :=
  bound ≤ quantity
```

## Numerical facts

These assertions were checked in ball arithmetic. The proof assumes them, as the proposition `Facts` about exact real numbers, with their definitions in the namespace `Numerics`. A body of `...` stands for an array in the certificate.

```python
# Left out here: 30 repetitive lines, which define qm_gauss_derivative, qm_gauss_coefficient, qm_boys_down, qm_hermite_coulomb, ch.

@table(40, 40)
def sch(n: Nat, k: Nat) -> Real:
    return (-1) ** k * choose(n, k)
def gm(i: Nat) -> Nat:
    return 1 if i == 0 else 0 if i == 1 else (i - 1) * gm(i - 2)
def AA(a: Nat, c: Nat, k: Nat, l: Real, m: Real) -> Real:
    return sum(ch(a, i) * l ** i * (ch(c, k - i) * m ** (k - i)) if i <= k and k <= c + i else 0 for i in range(a + 1))
def radT(r: Nat, k: Nat, p: Real, P: Real, top: Real) -> Real:
    x = p * P ** 2
    e = exp(-x)
    @table(k + 3)
    def F(i: Nat) -> Real:
        return qm_boys_down(i, k + 2 - i, x, e, top)
    def S(n: Nat) -> Real:
        return sum(sch(n, i) * F(i) for i in range(n + 1))
    return 2 * pi / p * factorial(k) / p ** k * (S(k) if r == 0 else ((k + 1.5) * S(k + 1) + x * S(k + 2)) / p)
def rad(r: Nat, k: Nat, p: Real, P: Real) -> Real:
    return radT(r, k, p, P, boys(k + 2, p * P ** 2))
def fn(e: Nat) -> Nat:
    return 0 if e == 0 else 3 if e == 2 else 1
def fc(e: Nat, m: Nat, a: Real, A: Real, t: Real, b: Real, Z: Real) -> Real:
    return -Z if e == 0 else t * (a * (2 * real(m) + 3) - 2 * a ** 2 * A ** 2) + b if e == 1 else -2 * t * a ** 2 if e == 2 else 4 * t * a ** 2 * A
def ob(m: Nat, a: Real, A: Real, b: Real, B: Real, t: Real, be: Real, Z: Real, t2: Real, be2: Real, Z2: Real) -> Real:
    p = a + b
    P = (a * A + b * B) / p
    x = p * P ** 2
    ee = exp(-x)
    top = boys(m + 8, x)
    @table(m + 9)
    def F(i: Nat) -> Real:
        return qm_boys_down(i, m + 8 - i, x, ee, top)
    @table(m + 9)
    def S(n: Nat) -> Real:
        return 2 * pi / p * sum(sch(n, i) * F(i) for i in range(n + 1))
    pl = pi / p * sqrt(pi / p)
    def Mo(o: Nat, k: Nat, j: Nat) -> Real:
        return factorial(k) / p ** k * sum(0 if gm(i) == 0 else ch(j, i) * gm(i) * P ** (j - i) / (2 * p) ** (i // 2) * (S(k + (j - i) + i // 2) if o == 0 else pl) for i in range(j + 1))
    def U(n: Nat, j: Nat) -> Real:
        return sum(ch(n // 2, i) * Mo(n % 2, m + i, j + 2 * (n // 2 - i)) for i in range(n // 2 + 1))
    return exp(-(a * b / p) * (A - B) ** 2) * sum(fc(e, m, a, A, t, be, Z) * fc(f, m, b, B, t2, be2, Z2) * U(fn(e) + fn(f), e // 3 + f // 3) for e in range(4) for f in range(4))

def ns(x0: Nat, x1: Nat) -> Nat: ...
def no(x0: Nat, x1: Nat) -> Nat: ...
def nmax() -> Nat: ...
def did(x0: Nat, x1: Nat, x2: Nat, x3: Nat, x4: Nat, x5: Nat) -> Nat: ...
def ku(x0: Nat, x1: Nat) -> Nat: ...
def iid(x0: Nat, x1: Nat, x2: Nat, x3: Nat) -> Nat: ...
def ki(x0: Nat, x1: Nat) -> Nat: ...
def pid(x0: Nat, x1: Nat, x2: Nat) -> Nat: ...
def kp(x0: Nat, x1: Nat) -> Nat: ...
def lex(x0: Nat, x1: Nat) -> Real: ...
def ez(x0: Nat, x1: Nat) -> Real: ...
def Craw(x0: Nat, x1: Nat, x2: Nat, x3: Nat) -> Real: ...
@table(4,nmax())
def ex(s: Nat, j: Nat) -> Real:
    return exp(lex(s,j))
@table(4,7,nmax(),nmax())
def Sp(s: Nat, m: Nat, i: Nat, j: Nat) -> Real:
    return ob(m,ex(s,i),ez(s,i),ex(s,j),ez(s,j),0,1,0,0,0,-1) if i < ns(s,m) and j < ns(s,m) else 0
@table(4,7,nmax(),nmax())
def SC(s: Nat, m: Nat, i: Nat, p: Nat) -> Real:
    return sum(Sp(s,m,p,q) * Craw(s,m,i,q) for q in range(ns(s,m)))
@table(4,7,nmax(),nmax())
def GW(s: Nat, m: Nat, i: Nat, j: Nat) -> Real:
    return sum(Craw(s,m,j,p) * SC(s,m,i,p) for p in range(ns(s,m))) - sum(GW(s,m,k,j) * GW(s,m,k,i) / GW(s,m,k,k) for k in range(i))
@table(4,7,nmax(),nmax())
def CO(s: Nat, m: Nat, i: Nat, p: Nat) -> Real:
    return (Craw(s,m,i,p) - sum(GW(s,m,k,i) / sqrt(GW(s,m,k,k)) * CO(s,m,k,p) for k in range(i))) / sqrt(GW(s,m,i,i))
assert all(0 < GW(s,m,i,i) for s in range(4) for m in range(7) for i in range(no(s,m)))
@table(4,nmax(),nmax())
def pe(s: Nat, i: Nat, j: Nat) -> Real:
    return ex(s,i) + ex(s,j)
@table(4,nmax(),nmax())
def pz(s: Nat, i: Nat, j: Nat) -> Real:
    return (ex(s,i) * ez(s,i) + ex(s,j) * ez(s,j)) / pe(s,i,j)
@table(4,nmax(),nmax())
def pk(s: Nat, i: Nat, j: Nat) -> Real:
    return exp(-(ex(s,i) * ex(s,j) / pe(s,i,j)) * (ez(s,i) - ez(s,j)) ** 2)
def xI(s: Nat, n: Nat, i: Nat, j: Nat, k: Nat, l: Nat) -> Real:
    p = pe(s,i,j)
    q = pe(s,k,l)
    return rad(1 - s // 2,n,p * q / (p + q),pz(s,i,j) - pz(s,k,l)) * (pi / (p + q) * sqrt(pi / (p + q))) * (pk(s,i,j) * pk(s,k,l))
def xx(s: Nat, i: Nat, j: Nat, k: Nat, l: Nat) -> Real:
    return pe(s,i,j) * pe(s,k,l) / (pe(s,i,j) + pe(s,k,l)) * (pz(s,i,j) - pz(s,k,l)) ** 2
def fZ(s: Nat, i: Nat, j: Nat, k: Nat, l: Nat) -> Real:
    return boys(10,xx(s,i,j,k,l))
def Zo(u: Nat, k: Nat) -> Nat: ...
def Zn() -> Nat: ...
def Zr(t: Nat) -> Nat: ...
@table(Zn())
def Zt(t: Nat) -> Real:
    u = Zr(t // 32)
    v = t - Zo(u,0) + Zo(u,1)
    return fZ(ki(u,0),ki(u,2),ki(u,3),kp(v,1),kp(v,2)) if v < Zo(u,2) else 0
def Za(t: Nat, s: Nat, i: Nat, j: Nat, k: Nat, l: Nat) -> Real:
    u = Zr(t // 32)
    v = t - Zo(u,0) + Zo(u,1)
    return Zt(t) if v < Zo(u,2) and ki(u,0) == s and ki(u,2) == i and ki(u,3) == j and kp(v,1) == k and kp(v,2) == l else fZ(s,i,j,k,l)
def gZ(s: Nat, i: Nat, j: Nat, k: Nat, l: Nat) -> Real:
    u = iid(s,0,i,j)
    return Za(min(Zo(u,0) + pid(s,k,l) - Zo(u,1), Zn() - 1), s,i,j,k,l)
def tp(s: Nat, n: Nat, i: Nat, j: Nat, k: Nat, l: Nat) -> Real:
    x = xx(s,i,j,k,l)
    return qm_boys_down(n + 2,10 - (n + 2),x,exp(-x),gZ(s,i,j,k,l)) if n + 2 <= 10 else boys(n + 2,x)
def fI(s: Nat, n: Nat, i: Nat, j: Nat, k: Nat, l: Nat) -> Real:
    p = pe(s,i,j)
    q = pe(s,k,l)
    return radT(1 - s // 2,n,p * q / (p + q),pz(s,i,j) - pz(s,k,l),tp(s,n,i,j,k,l)) * (pi / (p + q) * sqrt(pi / (p + q))) * (pk(s,i,j) * pk(s,k,l))
def Io(u: Nat, k: Nat) -> Nat: ...
def In() -> Nat: ...
def Ir(t: Nat) -> Nat: ...
@table(In())
def It(t: Nat) -> Real:
    u = Ir(t // 32)
    v = t - Io(u,0) + Io(u,1)
    return fI(ki(u,0),ki(u,1),ki(u,2),ki(u,3),kp(v,1),kp(v,2)) if v < Io(u,2) else 0
def Ia(t: Nat, s: Nat, n: Nat, i: Nat, j: Nat, k: Nat, l: Nat) -> Real:
    u = Ir(t // 32)
    v = t - Io(u,0) + Io(u,1)
    return It(t) if v < Io(u,2) and ki(u,0) == s and ki(u,1) == n and ki(u,2) == i and ki(u,3) == j and kp(v,1) == k and kp(v,2) == l else fI(s,n,i,j,k,l)
def gI(s: Nat, n: Nat, i: Nat, j: Nat, k: Nat, l: Nat) -> Real:
    u = iid(s,n,i,j)
    return Ia(min(Io(u,0) + pid(s,k,l) - Io(u,1), In() - 1), s,n,i,j,k,l)
def AF(a: Nat, b: Nat, c: Nat, d: Nat, n: Nat, x: Real, y: Real) -> Real:
    return 1 if n == 0 else AA(a,c,n,x,y) ** 2 if a == b and c == d else AA(a,c,n,x,y) * AA(b,d,n,x,y)
def PR(s: Nat, a: Nat, b: Nat, c: Nat, d: Nat, i: Nat, j: Nat, k: Nat, l: Nat) -> Real:
    p = pe(s,i,j) + pe(s,k,l)
    x = pe(s,k,l) / p
    y = x - 1
    return sum(AF(a,b,c,d,n,x,y) * (factorial(a + c - n) / p ** (a + c - n)) * gI(s,n,max(i,j),min(i,j),max(k,l),min(k,l)) for n in range(a + c + 1)) if a + c == b + d else 0
def Bo(x0: Nat, x1: Nat) -> Nat: ...
def Co(x0: Nat, x1: Nat) -> Nat: ...
def nU() -> Nat: ...
def dk(u: Nat, s: Nat, M: Nat, a: Nat, b: Nat, i: Nat, j: Nat) -> Nat:
    return 1 if ku(u,0) == s and ku(u,1) == M and ku(u,2) == a and ku(u,3) == b and ku(u,4) == i and ku(u,5) == j else 0
def dkc(u: Nat, s: Nat, M: Nat, a: Nat, b: Nat, i: Nat, j: Nat) -> Nat:
    return dk(u,s,M,b,a,j,i) if a == b and i < j else dk(u,s,M,a,b,i,j)
@table(4,7,7,nmax(),nmax())
def pos(s: Nat, a: Nat, b: Nat, i: Nat, j: Nat) -> Nat:
    return max(i,j) * (max(i,j) + 1) // 2 + min(i,j) if a == b else i * ns(s,b) + j
def fA(s: Nat, M: Nat, a: Nat, b: Nat, i: Nat, j: Nat, c: Nat, d: Nat, k: Nat, l: Nat) -> Real:
    return PR(s,(a+b+M)//2,(a+b-M)//2,(c+d-M)//2,(c+d+M)//2,i,j,k,l)
def Ao(u: Nat, k: Nat) -> Nat: ...
def An() -> Nat: ...
def Ar(t: Nat) -> Nat: ...
@table(An())
def At(t: Nat) -> Real:
    u = Ar(t // 32)
    v = t - Ao(u,0) + Ao(u,1)
    return fA(ku(u,0),ku(u,1),ku(u,2),ku(u,3),ku(u,4),ku(u,5),ku(v,2),ku(v,3),ku(v,4),ku(v,5)) if v < Ao(u,2) else 0
def Aa(t: Nat, s: Nat, M: Nat, a: Nat, b: Nat, i: Nat, j: Nat, c: Nat, d: Nat, k: Nat, l: Nat) -> Real:
    u = Ar(t // 32)
    v = t - Ao(u,0) + Ao(u,1)
    return At(t) if v < Ao(u,2) and ku(u,0) == s and ku(u,1) == M and ku(u,2) == a and ku(u,3) == b and ku(u,4) == i and ku(u,5) == j and ku(v,2) == c and ku(v,3) == d and ku(v,4) == k and ku(v,5) == l else fA(s,M,a,b,i,j,c,d,k,l)
def gA(s: Nat, M: Nat, a: Nat, b: Nat, i: Nat, j: Nat, c: Nat, d: Nat, k: Nat, l: Nat) -> Real:
    u = did(s,M,a,b,i,j)
    return Aa(min(Ao(u,0) + did(s,M,c,d,k,l) - Ao(u,1), An() - 1), s,M,a,b,i,j,c,d,k,l)
def fB(s: Nat, M: Nat, a: Nat, b: Nat, o: Nat, j: Nat, c: Nat, d: Nat, k: Nat, l: Nat) -> Real:
    return sum(CO(s,a,o,i) * (gA(s,M,b,a,j,i,c,d,k,l) if a == b and i < j else gA(s,M,a,b,i,j,c,d,k,l)) for i in range(ns(s,a)))
@table(nU())
def rA(u: Nat) -> Nat:
    return sum(0 if Ar((Ao(u,0) + w) // 32) == u else 1 for w in range(Ao(u,2) - Ao(u,1)))
def xA(u: Nat, i: Nat) -> Nat:
    return min(did(ku(u,0),ku(u,1),ku(u,2),ku(u,3),0,0) + pos(ku(u,0),ku(u,2),ku(u,3),i,ku(u,5)), nU() - 1)
@table(nU(),nmax())
def pA(u: Nat, i: Nat) -> Nat:
    return Ao(xA(u,i),0) + (Bo(u,1) - Ao(xA(u,i),1))
@table(nU())
def oA(u: Nat) -> Nat:
    return sum(0 if dkc(xA(u,i),ku(u,0),ku(u,1),ku(u,2),ku(u,3),i,ku(u,5)) == 1 and rA(xA(u,i)) == 0 and Ao(xA(u,i),1) <= Bo(u,1) and Bo(u,2) <= Ao(xA(u,i),2) else 1 for i in range(ns(ku(u,0),ku(u,2))))
def qB(u: Nat, v: Nat) -> Real:
    s = ku(u,0)
    a = ku(u,2)
    o = ku(u,4)
    w = v - Bo(u,1)
    return sum(CO(s,a,o,i) * At(pA(u,i) + w) for i in range(ns(s,a))) if oA(u) == 0 and Bo(u,1) <= v and v < Bo(u,2) else fB(ku(u,0),ku(u,1),ku(u,2),ku(u,3),ku(u,4),ku(u,5),ku(v,2),ku(v,3),ku(v,4),ku(v,5))
def Bn() -> Nat: ...
def Br(t: Nat) -> Nat: ...
@table(Bn())
def Bt(t: Nat) -> Real:
    u = Br(t // 32)
    v = t - Bo(u,0) + Bo(u,1)
    return qB(u,v) if v < Bo(u,2) else 0
def Ba(t: Nat, s: Nat, M: Nat, a: Nat, b: Nat, i: Nat, j: Nat, c: Nat, d: Nat, k: Nat, l: Nat) -> Real:
    u = Br(t // 32)
    v = t - Bo(u,0) + Bo(u,1)
    return Bt(t) if v < Bo(u,2) and ku(u,0) == s and ku(u,1) == M and ku(u,2) == a and ku(u,3) == b and ku(u,4) == i and ku(u,5) == j and ku(v,2) == c and ku(v,3) == d and ku(v,4) == k and ku(v,5) == l else fB(s,M,a,b,i,j,c,d,k,l)
def gB(s: Nat, M: Nat, a: Nat, b: Nat, i: Nat, j: Nat, c: Nat, d: Nat, k: Nat, l: Nat) -> Real:
    u = did(s,M,a,b,i,j)
    return Ba(min(Bo(u,0) + did(s,M,c,d,k,l) - Bo(u,1), Bn() - 1), s,M,a,b,i,j,c,d,k,l)
def fC(s: Nat, M: Nat, a: Nat, b: Nat, o: Nat, p: Nat, c: Nat, d: Nat, k: Nat, l: Nat) -> Real:
    return sum(CO(s,b,p,j) * gB(s,M,a,b,o,j,c,d,k,l) for j in range(ns(s,b)))
@table(nU())
def rB(u: Nat) -> Nat:
    return sum(0 if Br((Bo(u,0) + w) // 32) == u else 1 for w in range(Bo(u,2) - Bo(u,1)))
def xB(u: Nat, i: Nat) -> Nat:
    return did(ku(u,0),ku(u,1),ku(u,2),ku(u,3),ku(u,4),i)
@table(nU(),nmax())
def pB(u: Nat, i: Nat) -> Nat:
    return Bo(xB(u,i),0) + (Co(u,1) - Bo(xB(u,i),1))
@table(nU())
def oB(u: Nat) -> Nat:
    return sum(0 if dk(xB(u,i),ku(u,0),ku(u,1),ku(u,2),ku(u,3),ku(u,4),i) == 1 and rB(xB(u,i)) == 0 and Bo(xB(u,i),1) <= Co(u,1) and Co(u,2) <= Bo(xB(u,i),2) else 1 for i in range(ns(ku(u,0),ku(u,3))))
def qC(u: Nat, v: Nat) -> Real:
    s = ku(u,0)
    a = ku(u,3)
    o = ku(u,5)
    w = v - Co(u,1)
    return sum(CO(s,a,o,i) * Bt(pB(u,i) + w) for i in range(ns(s,a))) if oB(u) == 0 and Co(u,1) <= v and v < Co(u,2) else fC(ku(u,0),ku(u,1),ku(u,2),ku(u,3),ku(u,4),ku(u,5),ku(v,2),ku(v,3),ku(v,4),ku(v,5))
def Cn() -> Nat: ...
def Cr(t: Nat) -> Nat: ...
@table(Cn())
def Ct(t: Nat) -> Real:
    u = Cr(t // 32)
    v = t - Co(u,0) + Co(u,1)
    return qC(u,v) if v < Co(u,2) else 0
def Ca(t: Nat, s: Nat, M: Nat, a: Nat, b: Nat, i: Nat, j: Nat, c: Nat, d: Nat, k: Nat, l: Nat) -> Real:
    u = Cr(t // 32)
    v = t - Co(u,0) + Co(u,1)
    return Ct(t) if v < Co(u,2) and ku(u,0) == s and ku(u,1) == M and ku(u,2) == a and ku(u,3) == b and ku(u,4) == i and ku(u,5) == j and ku(v,2) == c and ku(v,3) == d and ku(v,4) == k and ku(v,5) == l else fC(s,M,a,b,i,j,c,d,k,l)
def gC(s: Nat, M: Nat, a: Nat, b: Nat, i: Nat, j: Nat, c: Nat, d: Nat, k: Nat, l: Nat) -> Real:
    u = did(s,M,a,b,i,j)
    return Ca(min(Co(u,0) + did(s,M,c,d,k,l) - Co(u,1), Cn() - 1), s,M,a,b,i,j,c,d,k,l)
def sD(s: Nat, M: Nat, a: Nat, b: Nat, i: Nat, j: Nat, c: Nat, d: Nat, o: Nat, p: Nat) -> Real:
    return sum(CO(s,c,o,k) * sum(CO(s,d,p,l) * (gC(s,M,a,b,i,j,d,c,l,k) if c == d and k < l else gC(s,M,a,b,i,j,c,d,k,l)) for l in range(ns(s,d))) for k in range(ns(s,c)))
@table(nU())
def rC(u: Nat) -> Nat:
    return sum(0 if Cr((Co(u,0) + w) // 32) == u else 1 for w in range(Co(u,2) - Co(u,1)))
def span(s: Nat, c: Nat, d: Nat) -> Nat:
    return pos(s,c,d,ns(s,c) - 1,ns(s,d) - 1)
@table(4,13,7,7)
def oK(s: Nat, M: Nat, c: Nat, d: Nat) -> Nat:
    return sum(0 if did(s,M,c,d,0,0) + pos(s,c,d,k,l) < nU() and dkc(did(s,M,c,d,0,0) + pos(s,c,d,k,l),s,M,c,d,k,l) == 1 and pos(s,c,d,k,l) <= span(s,c,d) else 1 for k in range(ns(s,c)) for l in range(ns(s,d)))
def fD(s: Nat, M: Nat, a: Nat, b: Nat, i: Nat, j: Nat, c: Nat, d: Nat, o: Nat, p: Nat) -> Real:
    u = did(s,M,a,b,i,j)
    v = did(s,M,c,d,0,0)
    t = Co(u,0) + (v - Co(u,1))
    return sum(CO(s,c,o,k) * sum(CO(s,d,p,l) * Ct(t + pos(s,c,d,k,l)) for l in range(ns(s,d))) for k in range(ns(s,c))) if oK(s,M,c,d) == 0 and dk(u,s,M,a,b,i,j) == 1 and rC(u) == 0 and Co(u,1) <= v and v + span(s,c,d) < Co(u,2) else sD(s,M,a,b,i,j,c,d,o,p)
def Do(u: Nat, k: Nat) -> Nat: ...
def Dn() -> Nat: ...
def Dr(t: Nat) -> Nat: ...
@table(Dn())
def Dt(t: Nat) -> Real:
    u = Dr(t // 32)
    v = t - Do(u,0) + Do(u,1)
    return fD(ku(u,0),ku(u,1),ku(u,2),ku(u,3),ku(u,4),ku(u,5),ku(v,2),ku(v,3),ku(v,4),ku(v,5)) if v < Do(u,2) else 0
def Da(t: Nat, s: Nat, M: Nat, a: Nat, b: Nat, i: Nat, j: Nat, c: Nat, d: Nat, k: Nat, l: Nat) -> Real:
    u = Dr(t // 32)
    v = t - Do(u,0) + Do(u,1)
    return Dt(t) if v < Do(u,2) and ku(u,0) == s and ku(u,1) == M and ku(u,2) == a and ku(u,3) == b and ku(u,4) == i and ku(u,5) == j and ku(v,2) == c and ku(v,3) == d and ku(v,4) == k and ku(v,5) == l else fD(s,M,a,b,i,j,c,d,k,l)
def gD(s: Nat, M: Nat, a: Nat, b: Nat, i: Nat, j: Nat, c: Nat, d: Nat, k: Nat, l: Nat) -> Real:
    u = did(s,M,a,b,i,j)
    return Da(min(Do(u,0) + did(s,M,c,d,k,l) - Do(u,1), Dn() - 1), s,M,a,b,i,j,c,d,k,l)
def Ta(s: Nat, M: Nat, a: Nat, b: Nat, i: Nat, j: Nat, c: Nat, d: Nat, k: Nat, l: Nat) -> Real:
    return gD(s,M,a,b,i,j,c,d,k,l) if a * 8 + b <= c * 8 + d else gD(s,M,c,d,k,l,a,b,i,j)
def Tb(s: Nat, M: Nat, a: Nat, b: Nat, i: Nat, j: Nat, c: Nat, d: Nat, k: Nat, l: Nat) -> Real:
    return Ta(s,M,b,a,j,i,c,d,k,l) if a * 256 + i < b * 256 + j else Ta(s,M,a,b,i,j,c,d,k,l)
def Tc(s: Nat, M: Nat, a: Nat, b: Nat, i: Nat, j: Nat, c: Nat, d: Nat, k: Nat, l: Nat) -> Real:
    return Tb(s,M,a,b,i,j,d,c,l,k) if c * 256 + k < d * 256 + l else Tb(s,M,a,b,i,j,c,d,k,l)
def amu(m: Nat) -> Nat:
    return (m - 6) + (6 - m)
def Jr(s: Nat, a: Nat, i: Nat, b: Nat, j: Nat, c: Nat, k: Nat, d: Nat, l: Nat) -> Real:
    return Tc(s,(a+b-12)+(12-(a+b)),amu(a),amu(b),i,j,amu(c),amu(d),k,l) if a + b + c + d == 24 else 0
def nn(x0: Nat) -> Nat: ...
def mu(x0: Nat, x1: Nat) -> Nat: ...
def oi(x0: Nat, x1: Nat) -> Nat: ...
assert all(mu(s,p) < 13 and oi(s,p) < no(s,amu(mu(s,p))) and all(p == q or mu(s,p) != mu(s,q) or oi(s,p) != oi(s,q) for q in range(nn(s))) for s in range(4) for p in range(nn(s)))

def nbx(x0: Nat, x1: Nat) -> Nat: ...
def bmax() -> Nat: ...
def xp0(x0: Nat, x1: Nat, x2: Nat, x3: Nat, x4: Nat) -> Nat: ...
def xp1(x0: Nat, x1: Nat, x2: Nat, x3: Nat, x4: Nat) -> Nat: ...
def xp2(x0: Nat, x1: Nat, x2: Nat, x3: Nat, x4: Nat) -> Nat: ...
def xp3(x0: Nat, x1: Nat, x2: Nat, x3: Nat, x4: Nat) -> Nat: ...
def bex(x0: Nat, x1: Nat, x2: Nat) -> Real: ...
def bez(x0: Nat, x1: Nat, x2: Nat) -> Real: ...
def xo(x0: Nat, x1: Nat, x2: Nat, x3: Nat) -> Real: ...
def kap(x0: Nat) -> Real: ...
def th(x0: Nat) -> Real: ...
def KH(x0: Nat, x1: Nat, x2: Nat) -> Real: ...
def nb(s: Nat, m: Nat) -> Nat:
    return ns(s,m) + nbx(s,m)
@table(2,7,bmax())
def ba(s: Nat, m: Nat, j: Nat) -> Real:
    return ex(s,j) if j < ns(s,m) else exp(bex(s,m,j))
def bz(s: Nat, m: Nat, j: Nat) -> Real:
    return ez(s,j) if j < ns(s,m) else bez(s,m,j)
@table(4,2,7,bmax(),bmax())
def xd(s: Nat, c: Nat, m: Nat, i: Nat, j: Nat) -> Real:
    return (1 if xp2(s,c,m,i,j) < 128 else -1) * real(xp0(s,c,m,i,j) + 256 * xp1(s,c,m,i,j) + 65536 * (128 + xp2(s,c,m,i,j) % 128)) * real(2) ** xp3(s,c,m,i,j) / real(2) ** 150 if 0 < xp3(s,c,m,i,j) else 0
@table(2,2,7,bmax(),bmax())
def xch(s: Nat, c: Nat, m: Nat, i: Nat, j: Nat) -> Real:
    return sum(xd(s+2,c,m,i,k) * xo(s,m,j,k) for k in range(nb(s,m)))
@table(2,2,7,bmax(),bmax())
def xf(s: Nat, c: Nat, m: Nat, i: Nat, j: Nat) -> Real:
    return sum(xd(s,c,m,i,k) * xo(s,m,j,k) for k in range(nb(s,m)))
def cC(c: Nat) -> Real:
    return -1.227 if c == 0 else 2.148
def cZ(s: Nat, c: Nat) -> Real:
    return 7 if c == 0 else real(s) + 4
def cT(s: Nat, c: Nat) -> Real:
    return th(s) if c == 0 else 1 - th(s)
def n0(x0: Nat, x1: Nat) -> Nat: ...
def ngg(x0: Nat, x1: Nat, x2: Nat) -> Nat: ...
def cB(s: Nat, c: Nat) -> Real:
    return cT(s,c) * kap(s) ** 2 / 2
def cP(s: Nat, c: Nat) -> Real:
    return cT(s,c) * kap(s) * (real(n0(s,c)) + 1)
@table(3,2,2,7,bmax(),bmax())
def om(k: Nat, s: Nat, c: Nat, m: Nat, i: Nat, j: Nat) -> Real:
    return ob(m,ba(s,m,i),bz(s,m,i) - cC(c),ba(s,m,j),bz(s,m,j) - cC(c),0 if k == 2 else cT(s,c),1 if k == 2 else cB(s,c),0 if k == 2 else cP(s,c),cT(s,c) if k == 0 else 0,cB(s,c) if k == 0 else 1,cZ(s,c) if k == 0 else 0) if i < nb(s,m) and j < nb(s,m) else 0
@table(3,2,2,7,bmax(),bmax())
def omv(k: Nat, s: Nat, c: Nat, m: Nat, j: Nat, i: Nat) -> Real:
    return sum((xch(s,c,m,j,l) if k == 0 else xf(s,c,m,j,l)) * om(k,s,c,m,i,l) for l in range(nb(s,m)))
def omm(k: Nat, s: Nat, c: Nat, m: Nat, i: Nat, j: Nat) -> Real:
    return sum((xf(s,c,m,i,l) if k == 2 else xch(s,c,m,i,l)) * omv(k,s,c,m,j,l) for l in range(nb(s,m)))
assert all(0 < cT(s,c) and 0 < kap(s) and cZ(s,c) < cP(s,c) and sum((2*l+1)*(n0(s,c)-l) for l in range(n0(s,c))) <= sum(ngg(s,c,amu(m)) for m in range(13)) and all(ngg(s,c,m) <= nb(s,m) and psd(nb(s,m), lambda i, j: ((-1 if i < ngg(s,c,m) else 1) if i == j else 0) - (omm(0,s,c,m,i,j) - 2 * omm(1,s,c,m,i,j) + omm(2,s,c,m,i,j)) / (cP(s,c) - cZ(s,c))) for m in range(7)) for s in range(2) for c in range(2))
def Cp(s: Nat, m: Nat, p: Nat, j: Nat) -> Real:
    return CO(s,amu(m),oi(s,p),j) if mu(s,p) == m and j < ns(s,amu(m)) else 0
@table(2,13,max(nn(0),nn(1)),bmax())
def KC(s: Nat, m: Nat, p: Nat, j: Nat) -> Real:
    return sum(KH(s,p,q) * Cp(s,m,q,j) for q in range(nn(s)))
assert all(psd(nb(s,amu(m)), lambda i, j: sum((-1 if a < ngg(s,c,amu(m)) else 1) * (xf(s,c,amu(m),a,i) * xf(s,c,amu(m),a,j)) for c in range(2) for a in range(nb(s,amu(m)))) - sum(Cp(s,m,p,i) * KC(s,m,p,j) for p in range(nn(s)))) for s in range(2) for m in range(13))

def mird(x0: Nat, x1: Nat) -> Nat: ...
def nG(x0: Nat) -> Nat: ...
def gb(x0: Nat, x1: Nat, x2: Nat, x3: Nat) -> Nat: ...
def gp(x0: Nat, x1: Nat, x2: Nat, x3: Nat) -> Nat: ...
def gsz(x0: Nat, x1: Nat) -> Nat: ...
def zo(x0: Nat, x1: Nat) -> Nat: ...
def nC(x0: Nat) -> Nat: ...
def cpos(x0: Nat, x1: Nat, x2: Nat) -> Nat: ...
def cok(x0: Nat, x1: Nat, x2: Nat) -> Nat: ...
def blk(x0: Nat, x1: Nat, x2: Nat) -> Nat: ...
def bsz(x0: Nat, x1: Nat) -> Nat: ...
def bp(x0: Nat, x1: Nat, x2: Nat) -> Nat: ...
def bq(x0: Nat, x1: Nat, x2: Nat) -> Nat: ...
def bw(x0: Nat, x1: Nat, x2: Nat) -> Nat: ...
def rid(x0: Nat, x1: Nat, x2: Nat, x3: Nat) -> Nat: ...
def kr(x0: Nat, x1: Nat) -> Nat: ...
def nqm(x0: Nat, x1: Nat, x2: Nat) -> Nat: ...
def za(x0: Nat) -> Nat: ...
def zb(x0: Nat) -> Nat: ...
def zh(x0: Nat) -> Nat: ...
def zs(x0: Nat, x1: Nat, x2: Nat) -> Real: ...
def zd(x0: Nat, x1: Nat, x2: Nat) -> Real: ...
def xv(x0: Nat, x1: Nat, x2: Nat, x3: Nat) -> Real: ...
def HH(x0: Nat, x1: Nat, x2: Nat) -> Real: ...
def tq(x0: Nat) -> Real: ...
def Elo(x0: Nat) -> Real: ...
def nqw(x0: Nat, x1: Nat) -> Real: ...
NN = max(nn(0),nn(1))
def mir(s: Nat, p: Nat) -> Nat:
    return mird(s,p) if p < nn(s) else p
assert all(mir(s,p) < nn(s) and mir(s,mir(s,p)) == p and mu(s,mir(s,p)) == 12 - mu(s,p) and oi(s,mir(s,p)) == oi(s,p) for s in range(2) for p in range(nn(s)))
def zv(t: Nat) -> Real:
    z = za(t) + 256 * zb(t) + 65536 * zh(t)
    return real(z // 2) if z % 2 == 0 else -real(z // 2 + 1)
def Zb(s: Nat, b: Nat, i: Nat, j: Nat) -> Real:
    x = i
    y = j
    return zv(zo(s,b) + max(x,y) * (max(x,y) + 1) // 2 + min(x,y)) * zs(s,b,i) * zs(s,b,j) + (zd(s,b,i) if i == j else 0)
def ZZ(s: Nat, k: Nat, p: Nat, q: Nat, r: Nat, t: Nat) -> Real:
    return Zb(s,gb(s,k,p,q),gp(s,k,p,q),gp(s,k,r,t)) if gb(s,k,p,q) == gb(s,k,r,t) and gb(s,k,p,q) < nG(s) and gp(s,k,p,q) < gsz(s,gb(s,k,p,q)) and gp(s,k,r,t) < gsz(s,gb(s,k,r,t)) else 0
assert all(psd(gsz(s,b), lambda i, j: Zb(s,b,i,j)) for s in range(2) for b in range(nG(s)))
def Xb(s: Nat, b: Nat, p: Nat, r: Nat) -> Real:
    return sum(xv(s,c,cpos(s,c,p),cpos(s,c,r)) if cok(s,c,b) == 1 else 0 for c in range(nC(s))) if mu(s,p) == mu(s,r) and 6 <= mu(s,p) else 0
@table(2,NN,NN)
def XX(s: Nat, p: Nat, r: Nat) -> Real:
    return Xb(s,NN,p,r) + (0.00000001 if p == r else 0)
assert all(psd(nn(s), lambda i, j: XX(s,i,j)) and psd(nn(s), lambda i, j: HH(s,i,j)) and 0 <= tq(s) and all(psd(nn(s), lambda i, j: XX(s,i,j) - Xb(s,b,i,j)) for b in range(nn(s))) for s in range(2))
def mq(s: Nat, j: Nat, p: Nat) -> Real:
    return 1 if nqm(s,j,p) == 1 else 0
def XN(s: Nat, b: Nat, p: Nat, r: Nat) -> Real:
    return Xb(s,b,p,r) - (sum(abs(nqw(s,j)) * (mq(s,j,p) * mq(s,j,b)) for j in range(3)) if p == r else 0)
def okb(s: Nat, p: Nat, q: Nat, r: Nat, t: Nat) -> Nat:
    return 1 if blk(s,p,q) == blk(s,r,t) and blk(s,p,q) < 13 else 0
assert all(nG(s) <= gb(s,k,p,q) or all(gb(s,k,p,q) != gb(s,k,r,t) or (okb(s,p,q,r,t) if k == 2 else okb(s,p,t,q,r) * okb(s,p,t,r,q)) != 0 or ZZ(s,k,p,q,r,t) == 0 for r in range(nn(s)) for t in range(nn(s))) for s in range(2) for k in range(3) for p in range(nn(s)) for q in range(nn(s)))
assert all(okb(s,p,b,r,b) != 0 or (XN(s,b,p,r) == 0 and ZZ(s,3,p,0,r,0) == 0) for s in range(2) for p in range(nn(s)) for b in range(nn(s)) for r in range(nn(s)))
def WW(s: Nat, p: Nat, q: Nat, r: Nat, t: Nat) -> Real:
    return ZZ(s,0,p,r,t,q) - ZZ(s,1,p,r,t,q) - 2 * ZZ(s,1,p,t,r,q) + ZZ(s,2,p,q,r,t) + (ZZ(s,3,p,0,r,0) - XN(s,q,p,r) if q == t else 0)
@table(2,NN,NN)
def k1(s: Nat, p: Nat, r: Nat) -> Real:
    return sum(ZZ(s,0,p,a,r,a) + 3 * ZZ(s,1,p,a,r,a) - 2 * ZZ(s,2,a,p,a,r) + ZZ(s,2,a,p,r,a) - 2 * ZZ(s,2,p,a,r,a) + ZZ(s,2,p,a,a,r) for a in range(nn(s))) + ZZ(s,0,p,r,nn(s),0) + ZZ(s,0,nn(s),0,p,r) + 8 * XX(s,p,r) - 8 * ZZ(s,3,p,0,r,0) - HH(s,p,r) - (2 * sum(ZZ(s,3,a,0,a,0) for a in range(nn(s))) + tq(s) + 16 * sum(abs(nqw(s,j)) * mq(s,j,p) for j in range(3)) if p == r else 0)
def c0(s: Nat) -> Real:
    return ZZ(s,0,nn(s),0,nn(s),0) + sum(4 * ZZ(s,2,p,q,p,q) - 2 * ZZ(s,2,p,q,q,p) for p in range(nn(s)) for q in range(nn(s))) + 18 * sum(ZZ(s,3,a,0,a,0) for a in range(nn(s))) + 2 * sum(HH(s,a,a) for a in range(nn(s))) + 9 * tq(s) + 72 * sum(abs(nqw(s,j)) for j in range(3))
assert all(psd(nn(s), lambda i, j: 2 * KH(s,i,j) - k1(s,i,j) - k1(s,mir(s,i),mir(s,j))) and all(KH(s,mir(s,p),mir(s,q)) == KH(s,p,q) and (mu(s,p) == mu(s,q) or KH(s,p,q) == 0) for p in range(nn(s)) for q in range(nn(s))) and Elo(s) <= show(7 * (real(s) + 4) / 3.375 - 9 * kap(s) ** 2 / 2 - c0(s)) for s in range(2))
def ga(s: Nat, g: Nat, p: Nat, q: Nat) -> Nat:
    return p if g == 0 else q if g == 1 else mir(s,p) if g == 2 else mir(s,q)
def chi(c: Nat, g: Nat) -> Real:
    return 1 if c == 0 or g == 0 or c == g else -1
assert all(all(bp(s,b,i) < nn(s) and bq(s,b,i) < nn(s) and mu(s,bp(s,b,i)) + mu(s,bq(s,b,i)) == 12 + b for i in range(bsz(s,b))) and all(sum(bw(s,b,i) if ga(s,g,bp(s,b,i),bq(s,b,i)) == p and ga(s,g,bq(s,b,i),bp(s,b,i)) == q else 0 for i in range(bsz(s,b)) for g in range(4)) == (4 if blk(s,p,q) == b else 0) for p in range(nn(s)) for q in range(nn(s))) for s in range(2) for b in range(13))
def RR(s: Nat, p: Nat, q: Nat, r: Nat, t: Nat) -> Real:
    return Jr(s,12-mu(s,p),oi(s,p),mu(s,r),oi(s,r),12-mu(s,q),oi(s,q),mu(s,t),oi(s,t))
def fE(s: Nat, b: Nat, c: Nat, i: Nat, j: Nat) -> Real:
    return RR(s,bp(s,b,i),bq(s,b,i),ga(s,c,bp(s,b,j),bq(s,b,j)),ga(s,c,bq(s,b,j),bp(s,b,j)))
def Eo(u: Nat, k: Nat) -> Nat: ...
def En() -> Nat: ...
def Er(t: Nat) -> Nat: ...
@table(En())
def Et(t: Nat) -> Real:
    u = Er(t // 32)
    v = t - Eo(u,0) + Eo(u,1)
    return fE(kr(u,0),kr(u,1),kr(u,2),kr(u,3),v) if v < Eo(u,2) else 0
def Ea(t: Nat, s: Nat, b: Nat, c: Nat, i: Nat, j: Nat) -> Real:
    u = Er(t // 32)
    v = t - Eo(u,0) + Eo(u,1)
    return Et(t) if v < Eo(u,2) and kr(u,0) == s and kr(u,1) == b and kr(u,2) == c and kr(u,3) == i and v == j else fE(s,b,c,i,j)
def gE(s: Nat, b: Nat, c: Nat, i: Nat, j: Nat) -> Real:
    u = rid(s,b,c,i)
    return Ea(min(Eo(u,0) + j - Eo(u,1), En() - 1), s,b,c,i,j)
def fF(s: Nat, b: Nat, c: Nat, i: Nat, j: Nat) -> Real:
    return 4 * sum(chi(c,g) * gE(s,b,g,max(i,j),min(i,j)) for g in range(4)) + (0.000000002 if i == j else 0)
def fG(s: Nat, b: Nat, c: Nat, i: Nat, j: Nat) -> Real:
    return real(bw(s,b,i)) * bw(s,b,j) / 128 * sum(chi(c,g) * chi(c,h) * WW(s,ga(s,g,bp(s,b,i),bq(s,b,i)),ga(s,g,bq(s,b,i),bp(s,b,i)),ga(s,h,bp(s,b,j),bq(s,b,j)),ga(s,h,bq(s,b,j),bp(s,b,j))) for g in range(4) for h in range(4))
def fK(s: Nat, b: Nat, c: Nat, i: Nat, j: Nat) -> Real:
    return fG(s,b,c,i,j) if i == j else fG(s,b,c,i,j) + fG(s,b,c,j,i)
def nR() -> Nat: ...
def wR() -> Nat: ...
def nz(x0: Nat, x1: Nat, x2: Nat) -> Nat: ...
@table(nR(),wR())
def FD(u: Nat, j: Nat) -> Real:
    return fF(kr(u,0),kr(u,1),kr(u,2),kr(u,3),j) if j < bsz(kr(u,0),kr(u,1)) else 0
@table(nR(),wR())
def KD(u: Nat, j: Nat) -> Real:
    return fK(kr(u,0),kr(u,1),kr(u,2),kr(u,3),j) if j <= kr(u,3) else 0
def dH(u: Nat, v: Nat, n: Nat) -> Real:
    return sum(KD(v,k) * FD(u,k) for k in range(n))
def fH(s: Nat, b: Nat, c: Nat, j: Nat, i: Nat) -> Real:
    return (KD(rid(s,b,c,i),j) * 0.000000002 if j < nz(s,b,c) else dH(rid(s,b,c,j),rid(s,b,c,i),i + 1)) if i < bsz(s,b) else 0
@table(nR(),wR())
def HD(u: Nat, i: Nat) -> Real:
    return fH(kr(u,0),kr(u,1),kr(u,2),kr(u,3),i)
def dM(u: Nat, v: Nat, n: Nat) -> Real:
    return sum(FD(u,k) * HD(v,k) for k in range(n))
def fM(s: Nat, b: Nat, c: Nat, i: Nat, j: Nat) -> Real:
    return 0.000000002 * HD(rid(s,b,c,j),i) if i < nz(s,b,c) else dM(rid(s,b,c,i),rid(s,b,c,j),bsz(s,b))
def Wg(s: Nat, b: Nat, g: Nat, h: Nat, i: Nat, j: Nat) -> Real:
    return WW(s,ga(s,g,bp(s,b,i),bq(s,b,i)),ga(s,g,bq(s,b,i),bp(s,b,i)),ga(s,h,bp(s,b,j),bq(s,b,j)),ga(s,h,bq(s,b,j),bp(s,b,j)))
assert all(b == 0 or all(fE(s,b,g+2,i,j) == 0 and all(Wg(s,b,g,h+2,i,j) == 0 and Wg(s,b,g+2,h,i,j) == 0 for h in range(2)) for i in range(bsz(s,b)) for j in range(bsz(s,b)) for g in range(2)) for s in range(2) for b in range(13)) and all((0 < a*4+e and c % 2 == 1) or (all(kr(rid(s,a*4+e,c,i),0) == s and kr(rid(s,a*4+e,c,i),1) == a*4+e and kr(rid(s,a*4+e,c,i),2) == c and kr(rid(s,a*4+e,c,i),3) == i for i in range(bsz(s,a*4+e))) and all(c % 2 == 1 and mir(s,bp(s,a*4+e,i)) == bp(s,a*4+e,i) and mir(s,bq(s,a*4+e,i)) == bq(s,a*4+e,i) for i in range(nz(s,a*4+e,c))) and psd(bsz(s,a*4+e), lambda i, j: FD(rid(s,a*4+e,c,i),j) - (0.000000001 if i == j else 0)) and psd(bsz(s,a*4+e), lambda i, j: FD(rid(s,a*4+e,c,i),j) - fM(s,a*4+e,c,i,j))) for s in range(2) for a in range(4) for e in range(4) for c in range(4))

def nd(x0: Nat) -> Nat: ...
def det(x0: Nat, x1: Nat, x2: Nat) -> Nat: ...
def cv(x0: Nat, x1: Nat) -> Real: ...
def Eup(x0: Nat) -> Real: ...
@table(2,7,nmax(),nmax())
def hA(z: Nat, m: Nat, i: Nat, j: Nat) -> Real:
    return ob(m,ex(z+2,i),ez(z+2,i) - (-1.227),ex(z+2,j),ez(z+2,j) - (-1.227),1,0,7,0,0,-1)
@table(2,7,nmax(),nmax())
def hB(z: Nat, m: Nat, i: Nat, j: Nat) -> Real:
    return ob(m,ex(z+2,i),ez(z+2,i) - 2.148,ex(z+2,j),ez(z+2,j) - 2.148,0,0,real(z) + 4,0,0,-1)
@table(2,max(nn(2),nn(3)),max(nn(2),nn(3)))
def hU(z: Nat, p: Nat, q: Nat) -> Real:
    m = amu(mu(z+2,p))
    return sum(CO(z+2,m,oi(z+2,p),i) * sum(CO(z+2,m,oi(z+2,q),j) * (hA(z,m,i,j) + hB(z,m,i,j)) for j in range(ns(z+2,m))) for i in range(ns(z+2,m))) if mu(z+2,p) == mu(z+2,q) else 0
def eU(s: Nat, p: Nat, q: Nat, r: Nat, t: Nat) -> Real:
    def J(a: Nat, b: Nat, c: Nat) -> Real:
        return Jr(s,mu(s,p),oi(s,p),a,oi(s,q),b,oi(s,r),c,oi(s,t))
    return (J(12-mu(s,q),12-mu(s,r),mu(s,t)) + J(12-mu(s,q),mu(s,r),12-mu(s,t)) + J(mu(s,q),12-mu(s,r),12-mu(s,t)) - J(mu(s,q),mu(s,r),mu(s,t))) / 2
@table(2,max(nd(0),nd(1)),2*max(nn(2),nn(3)))
def nin(z: Nat, I: Nat, p: Nat) -> Nat:
    return 1 if sum(1 if det(z,I,k) == p else 0 for k in range(9)) == 0 else 0
@table(2,max(nd(0),nd(1)),2*max(nn(2),nn(3)))
def bel(z: Nat, I: Nat, p: Nat) -> Nat:
    return sum(1 if det(z,I,k) < p else 0 for k in range(9))
def mis(z: Nat, I: Nat, J: Nat, p: Nat, r: Nat, q: Nat, t: Nat) -> Nat:
    return sum(1 if det(z,I,k) != p and det(z,I,k) != r and (nin(z,J,det(z,I,k)) == 1 or det(z,I,k) == q or det(z,I,k) == t) else 0 for k in range(9))
def dif(z: Nat, I: Nat, J: Nat) -> Nat:
    return sum(nin(z,J,det(z,I,k)) for k in range(9))
def sgn(n: Nat) -> Real:
    return 1 if n % 2 == 0 else -1
def e1(z: Nat, I: Nat, J: Nat, p: Nat, q: Nat) -> Real:
    return sgn(bel(z,I,p) + bel(z,J,q)) * hU(z,p//2,q//2) if p % 2 == q % 2 and mis(z,I,J,p,p,q,q) == 0 else 0
def e2(z: Nat, I: Nat, J: Nat, p: Nat, r: Nat, q: Nat, t: Nat) -> Real:
    return sgn(bel(z,I,p) + bel(z,I,r) + (1 if p < r else 0) + (bel(z,J,q) + bel(z,J,t) + (1 if q < t else 0))) * eU(z+2,p//2,q//2,r//2,t//2) if p % 2 == q % 2 and r % 2 == t % 2 and r != p and t != q and mis(z,I,J,p,r,q,t) == 0 else 0
def e3(z: Nat, I: Nat, J: Nat, p: Nat, r: Nat, q: Nat) -> Real:
    return sum(e2(z,I,J,p,r,q,det(z,J,l)) for l in range(9)) if p % 2 == q % 2 and (q == p or q == r or nin(z,I,q) == 1) else 0
def e4(z: Nat, I: Nat, J: Nat, d: Nat, p: Nat, r: Nat) -> Real:
    return sum(e3(z,I,J,p,r,det(z,J,l)) for l in range(9)) if d <= nin(z,J,p) + nin(z,J,r) and r != p else 0
def e5(z: Nat, I: Nat, J: Nat, d: Nat, p: Nat) -> Real:
    return sum(e4(z,I,J,d,p,det(z,I,l)) for l in range(9)) if d <= nin(z,J,p) + 1 else 0
def eH(z: Nat, I: Nat, J: Nat) -> Real:
    d = dif(z,I,J)
    return (7 * (real(z) + 4) / 3.375 - Eup(z) if d == 0 else 0) + (sum(e1(z,I,J,det(z,I,k),det(z,J,l)) for k in range(9) for l in range(9)) if d <= 1 else 0) + sum(e5(z,I,J,d,det(z,I,k)) for k in range(9)) / 2
assert all(all(det(z,I,k) < 2 * nn(z+2) and all(k == l or det(z,I,k) != det(z,I,l) for l in range(9)) for k in range(9)) and sum(1 if det(z,I,k) % 2 == 0 else 0 for k in range(9)) == 5 and sum(1 if det(z,I,k) % 2 == 1 else 0 for k in range(9)) == 4 for z in range(2) for I in range(nd(z)))
def eT(z: Nat) -> Real:
    return show(sum(cv(z,I) * eH(z,I,J) * cv(z,J) if dif(z,I,J) <= 2 else 0 for I in range(nd(z)) for J in range(nd(z))))
assert all(eT(z) < 0 for z in range(2))

assert -9.05834 <= Elo(1) - Eup(0) and Eup(1) - Elo(0) <= -8.40464
```

The certificate's arrays, by value or by size: nmax = 59; nR = 17846; wR = 1072; nU = 64274; An = 100746944; Ar: 3148342; Ao: 64274 × 3; Bn = 112818560; Br: 3525580; Bo: 64274 × 3; Cn = 71869600; Cr: 2245925; Co: 64274 × 3; Dn = 4103616; Dr: 128238; Do: 64274 × 3; In = 33999584; Ir: 1062487; Io: 73359 × 3; Zn = 8480704; Zr: 265022; Zo: 73359 × 3; En = 7973568; Er: 249174; Eo: 27168 × 3; did: 4 × 13 × 7 × 7 × 59 × 59; iid: 4 × 13 × 59 × 59; pid: 4 × 59 × 59; ku: 64274 × 6; ki: 73359 × 4; kp: 5643 × 3; kr: 27168 × 4; bmax = 283; za: 14832274; zb: 14832274; zh: 14832274; ns = [[59, 44, 30, 20, 11, 6, 2], [58, 43, 30, 19, 11, 5, 2], [46, 24, 12, 5, 0, 0, 0], [46, 24, 12, 5, 0, 0, 0]]; no = [[59, 44, 30, 20, 11, 6, 2], [58, 43, 30, 19, 11, 5, 2], [30, 17, 9, 4, 0, 0, 0], [30, 17, 9, 4, 0, 0, 0]]; lex: 4 × 59; ez: 4 × 59; nn = [285, 278, 90, 90]; mu: 4 × 285; oi: 4 × 285; Craw: 4 × 7 × 59 × 59; mird: 2 × 285; nG = [25, 25]; nC = [170, 166]; KH: 2 × 285 × 285; HH: 2 × 285 × 285; tq = [0.0008736639625500307, 0.0004925675278327007]; kap = [1.475, 1.78]; th = [0.636, 0.583]; Elo = [-68.5990589379721, -77.3425904746224]; blk: 2 × 285 × 285; n0 = [[7, 7], [6, 6]]; nqm: 2 × 3 × 285; nqw = [[0.2511453179213847, 0.0, 0.0], [0.23358871877788, 0.0, 0.0]]; gsz: 2 × 25; zo: 2 × 25; zs: 2 × 25 × 1625; zd: 2 × 25 × 1625; gb: 2 × 4 × 286 × 286; gp: 2 × 4 × 286 × 286; cpos: 2 × 170 × 285; cok: 2 × 170 × 286; xv: 2 × 170 × 25 × 25; nz: 2 × 16 × 4; bsz: 2 × 16; bp: 2 × 8 × 1072; bq: 2 × 8 × 1072; bw: 2 × 8 × 1072; nbx = [[224, 184, 140, 108, 93, 90, 95], [225, 178, 135, 108, 89, 88, 94]]; bex: 2 × 7 × 283; bez: 2 × 7 × 283; xo: 2 × 7 × 283 × 283; ngg = [[[28, 21, 15, 10, 6, 3, 1], [28, 21, 15, 10, 6, 3, 1]], [[21, 15, 10, 6, 3, 1, 0], [21, 15, 10, 6, 3, 1, 0]]]; nd = [12000, 12000]; det: 2 × 12000 × 9; cv: 2 × 12000; Eup = [-68.28426378559037, -77.00370935995738]; ….

The calls to `show` printed:

```text
[-68.59904893797207663159956 +/- 8.32e-25]
[-77.34258047462234896747638 +/- 3.86e-24]
[-9.944269451901492836555129e-6 +/- 8.68e-29]
[-1.000567834326537283707114e-5 +/- 1.55e-28]
```

## Proof

Comments that start with `-->` or `/->` are Lean's own output: what is new in the first goal and its hypotheses before the next tactic, apart from very long entries. In them, … is a subterm that hasn't changed since that goal or hypothesis was last shown.

```lean
-- Left out here: 1365 repetitive declarations (Config, unit, unitOf, …, nuclearRepulsion_nucleiOf).
section
noncomputable section
namespace W
open QM Finset Numerics Real
def cz (P : ℝ) : Space := !₂[0,0,P]
def ww (x : Space) : ℂ := ⟨x 0, x 1⟩
def r2 (x : Space) : ℝ := x 0^2 + x 1^2
def GG (p P : ℝ) (x : Space) : ℝ := Real.exp (-p * ‖x - cz P‖^2)
theorem nsq (x : Space) : ‖x‖^2 = r2 x + x 2^2 := by simp [EuclideanSpace.norm_sq_eq, Fin.sum_univ_three, r2]
theorem nsq' (x : Space) (P) : ‖x - cz P‖^2 = r2 x + (x 2 - P)^2 := by simp [nsq, r2, cz]
@[fun_prop] theorem r2_t : Tempered r2 := by unfold r2; fun_prop
theorem GG_t {p} (P) (h : 0 < p) : Trial (GG p P) := by unfold GG; fun_prop (disch := positivity)
theorem GG_mul {a b : ℝ} (h : 0 < a+b) (A B x) : GG a A x * GG b B x = Real.exp (-(a*b/(a+b))*(A-B)^2) * GG (a+b) ((a*A+b*B)/(a+b)) x := by
  simp only [GG, ← exp_add, nsq']; congr 1; field_simp; ring
def emb (u : ℝ × ℂ) : Space := !₂[u.2.re,u.2.im,u.1]
theorem int_emb {E : Type} [NormedAddCommGroup E] [NormedSpace ℝ E] (f : Space → E) : ∫ x, f x = ∫ u, f (emb u) := by
  let e : Space ≃ᵐ ℝ × ℂ := (MeasurableEquiv.toLp 2 (Fin 3 → ℝ)).symm.trans ((MeasurableEquiv.piFinSuccAbove (fun _ => ℝ) 2).trans ((MeasurableEquiv.refl ℝ).prodCongr Complex.measurableEquivPi.symm))
  have h : MeasurePreserving e := (((MeasurePreserving.id volume).prod Complex.volume_preserving_equiv_pi.symm).comp (volume_preserving_piFinSuccAbove (fun _ : Fin 3 => ℝ) 2)).comp (PiLp.volume_preserving_ofLp (Fin 3))
  rw [← h.integral_comp']; congr 1; ext x; congr 1; ext i
  --> x : Space;  i : Fin 3  ⊢ x.ofLp i = (emb (e x)).ofLp i
  have : e x = (x 2, Complex.measurableEquivPi.symm (fun j => x (Fin.succAbove 2 j))) := rfl
  rw [this]; /-> ⊢ x.ofLp i = (emb (x.ofLp 2, Complex.measurableEquivPi.symm fun j => x.ofLp (Fin.succAbove 2 j))).ofLp i -/ fin_cases i <;> simp [emb, Fin.succAbove]
@[simp] theorem ww_emb (u) : ww (emb u) = u.2 := rfl
@[simp] theorem z_emb (u) : emb u 2 = u.1 := rfl
@[simp] theorem r2_emb (u) : r2 (emb u) = ‖u.2‖^2 := by rw [Complex.sq_norm]; /-> ⊢ r2 (emb u) = Complex.normSq u.2 -/ simp [r2, emb, Complex.normSq_apply, sq]
def mo (a b : ℕ) (x : Space) : ℂ := ww x ^ a * (starRingEnd ℂ) (ww x) ^ b
theorem mo_mul (a b c d x) : mo a b x * mo c d x = mo (a+c) (b+d) x := by unfold mo; ring
theorem mo_conj (a b x) : (starRingEnd ℂ) (mo a b x) = mo b a x := by simp [mo, mul_comm]
theorem mo_self (a x) : mo a a x = (r2 x ^ a : ℝ) := by rw [mo, ← mul_pow, Complex.mul_conj]; /-> ⊢ ↑(Complex.normSq (ww x)) ^ a = ↑(r2 x ^ a) -/ simp [ww, r2, sq]
def Ax (f : Space → ℝ) := ∀ x y, r2 x = r2 y → x 2 = y 2 → f x = f y
theorem Ax.mul {f g} (a : Ax f) (b : Ax g) : Ax fun x => f x * g x := fun x y h k => by simp only [a x y h k, b x y h k]
theorem ax_n : Ax fun x => ‖x‖ := fun x y h k => (sq_eq_sq₀ (norm_nonneg _) (norm_nonneg _)).1 (by simp [nsq, h, k])
theorem ax_G (p P) : Ax (GG p P) := fun x y h k => by simp [GG, nsq', h, k]
theorem Ax.int {f} (h : Ax f) (a b) : ∫ x, mo a b x * f x = ((if a = b then ∫ x, r2 x ^ a * f x else 0 : ℝ) : ℂ) := by
  split_ifs with e
  --> e : a = b  ⊢ ∫ (x : Space), mo a b x * ↑(f x) = ↑(∫ (x : Space), r2 x ^ a * f x)
  · subst e; simp only [mo_self, ← Complex.ofReal_mul]; /-> ⊢ ∫ (x : Space), ↑(r2 x ^ a * f x) = ↑(∫ (x : Space), r2 x ^ a * f x) -/ exact integral_ofReal
  --> e : ¬a = b  ⊢ ∫ (x : Space), mo a b x * ↑(f x) = ↑0
  let c := Circle.exp (π / (a - b))
  have hc : (c:ℂ)^a * (starRingEnd ℂ) c ^ b = -1 := by
    have : (a:ℂ) - b ≠ 0 := sub_ne_zero.2 (by exact_mod_cast e)
    simp only [c, Circle.coe_exp, ← Complex.exp_conj, ← Complex.exp_nat_mul, ← Complex.exp_add, ← Complex.exp_pi_mul_I, map_mul, Complex.conj_ofReal, Complex.conj_I]
    --> ⊢ Complex.exp (↑a * (↑(π / (↑a - ↑b)) * Complex.I) + ↑b * (↑(π / (↑a - ↑b)) * -Complex.I)) = Complex.exp (↑π * Complex.I)
    congr 1; push_cast; field_simp; /-> ⊢ ↑a + -↑b = ↑a - ↑b -/ ring
  have m : MeasurePreserving ((MeasurableEquiv.refl ℝ).prodCongr (rotation c).toMeasurableEquiv) := (MeasurePreserving.id volume).prod (rotation c).measurePreserving
  rw [int_emb, Complex.ofReal_zero, ← CharZero.eq_neg_self_iff, ← integral_neg, ← m.integral_comp']
  --> ⊢ ∫ (x : ℝ × ℂ), mo a b (emb (((MeasurableEquiv.refl ℝ).prodCongr (rotation c).toMeasurableEquiv) x)) * ↑(f (emb (((MeasurableEquiv.refl ℝ).prodCongr (rotation c).toMeasurableEquiv) x))) ∂volume = ∫ (a_1 : ℝ × ℂ), -(mo a b (emb a_1) * ↑(f (emb a_1)))
  congr 1; ext u
  --> u : ℝ × ℂ  ⊢ mo a b (emb (… u)) * ↑(f (emb (… u))) = -(mo a b (emb u) * ↑(f (emb u)))
  change mo a b (emb (u.1, c * u.2)) * f (emb (u.1, c * u.2)) = _
  --> ⊢ mo a b (emb (u.1, ↑c * u.2)) * ↑(f (emb (u.1, ↑c * u.2))) = -(mo a b (emb u) * ↑(f (emb u)))
  rw [h _ (emb u) (by simp [Circle.norm_coe]) (by simp)]; simp only [mo, ww_emb, map_mul]
  --> ⊢ (↑c * u.2) ^ a * ((starRingEnd ℂ) ↑c * (starRingEnd ℂ) u.2) ^ b * ↑(f (emb u)) = -(u.2 ^ a * (starRingEnd ℂ) u.2 ^ b * ↑(f (emb u)))
  linear_combination (u.2^a * (starRingEnd ℂ) u.2^b * f (emb u)) * hc
@[fun_prop] theorem mo_c (a b) : Continuous (mo a b) := by
  have : Continuous ww := by unfold ww; simp only [Complex.mk_eq_add_mul_I]; fun_prop
  unfold mo; fun_prop
theorem mo_t (a b) : Tempered (fun x => (mo a b x).re) ∧ Tempered (fun x => (mo a b x).im) := …  -- left out, as it's proved elsewhere
theorem mo_i (a b) {f : Space → ℝ} (h : Decays f) : Integrable fun x => mo a b x * f x := by
  have : Integrable (fun x => f x * (mo a b x).re) ∧ Integrable (fun x => f x * (mo a b x).im) := ⟨(h.mul_slow (mo_t a b).1.slow).integrable, (h.mul_slow (mo_t a b).2.slow).integrable⟩
  exact Integrable.re_im_iff.1 (by simpa [mul_comm] using this)
variable {p q : ℝ}
theorem zi (h : 0 < p) (i : ℕ) : Integrable fun z : ℝ => z^i * Real.exp (-p*z^2) := by
  simpa using integrable_rpow_mul_exp_neg_mul_sq h (s := i) (by linarith [i.cast_nonneg (α := ℝ)])
theorem zmom (h : 0 < p) (i : ℕ) : ∫ z : ℝ, z^i * Real.exp (-p*z^2) = gm i / (2*p)^(i/2) * √(π/p) := by
  have R (i : ℕ) : ∫ z : ℝ, z^(i+1) * Real.exp (-p*z^2) = i/(2*p) * ∫ z : ℝ, z^(i-1) * Real.exp (-p*z^2) := by
    have a := (zi h (i-1)).const_mul i; have b := (zi h (i+1)).const_mul (2*p)
    --> a : Integrable (fun x => ↑i * (x ^ (i - 1) * rexp (-p * x ^ 2))) volume
    --> b : Integrable (fun x => 2 * p * (x ^ (i + 1) * rexp (-p * x ^ 2))) volume
    have := integral_eq_zero_of_hasDerivAt_of_integrable (fun z => ((hasDerivAt_pow i z).mul ((hasDerivAt_pow 2 z).const_mul (-p)).exp).congr_deriv (by simp; ring)) (a.sub b) (zi h i)
    --> this : ∫ (x : ℝ), ((fun x => ↑i * (x ^ (i - 1) * rexp (-p * x ^ 2))) - fun x => 2 * p * (x ^ (i + 1) * rexp (-p * x ^ 2))) x = 0
    rw [integral_sub' a b, integral_const_mul, integral_const_mul] at this
    --> this : (↑i * ∫ (a : ℝ), a ^ (i - 1) * rexp (-p * a ^ 2)) - 2 * p * ∫ (a : ℝ), a ^ (i + 1) * rexp (-p * a ^ 2) = 0
    rw [div_mul_eq_mul_div, eq_div_iff (by positivity)]; /-> ⊢ (∫ (z : ℝ), z ^ (i + 1) * rexp (-p * z ^ 2)) * (2 * p) = ↑i * ∫ (z : ℝ), z ^ (i - 1) * rexp (-p * z ^ 2) -/ linarith
  induction i using Nat.twoStepInduction with
  --> ⊢ ∫ (z : ℝ), z ^ 0 * rexp (-p * z ^ 2) = ↑(gm 0) / (2 * p) ^ (0 / 2) * √(π / p)
  | zero => rw [gm]; /-> ⊢ … = ↑(if 0 = 0 then 1 else if 0 = 1 then 0 else (0 - 1) * gm (0 - 2)) / (2 * p) ^ (0 / 2) * √(π / p) -/ simpa using integral_gaussian p
  --> ⊢ ∫ (z : ℝ), z ^ 1 * rexp (-p * z ^ 2) = ↑(gm 1) / (2 * p) ^ (1 / 2) * √(π / p)
  | one => rw [gm, R]; /-> ⊢ ↑0 / (2 * p) * ∫ (z : ℝ), z ^ (0 - 1) * rexp (-p * z ^ 2) = ↑(if 1 = 0 then 1 else if 1 = 1 then 0 else (1 - 1) * gm (1 - 2)) / (2 * p) ^ (1 / 2) * √(π / p) -/ simp
  --> a : ∫ (z : ℝ), z ^ i * rexp (-p * z ^ 2) = ↑(gm i) / (2 * p) ^ (i / 2) * √(π / p)
  --> a✝ : ∫ (z : ℝ), z ^ (i + 1) * rexp (-p * z ^ 2) = ↑(gm (i + 1)) / (2 * p) ^ ((i + 1) / 2) * √(π / p)
  --> ⊢ ∫ (z : ℝ), z ^ (i + 2) * rexp (-p * z ^ 2) = ↑(gm (i + 2)) / (2 * p) ^ ((i + 2) / 2) * √(π / p)
  | more i a _ => rw [gm, R, Nat.add_sub_cancel, a]; simp; field_simp; /-> ⊢ ↑(gm i) * (2 * p) ^ (i / 2 + 1) = 2 * p * ↑(gm i) * (2 * p) ^ (i / 2) -/ ring
def MO (k j : ℕ) (p P : ℝ) (S : ℕ → ℝ) : ℝ := k.factorial / p^k * ∑ i ∈ range (j+1), ch j i * gm i * P^(j-i) / (2*p)^(i/2) * S (k+(j-i)+i/2)
theorem plain (h : 0 < p) (k j P) : ∫ x, r2 x^k * x 2^j * GG p P x = MO k j p P fun _ => π/p*√(π/p) := by
  have a : ∫ w : ℂ, (‖w‖^2)^k * Real.exp (-p*‖w‖^2) = π * k.factorial / p^(k+1) := by
    have := Complex.integral_rpow_mul_exp_neg_mul_rpow (p := 2) (q := (2*k:ℕ)) (by norm_num) (by linarith [(2*k).cast_nonneg (α := ℝ)]) h
    --> this : ∫ (x : ℂ), ‖x‖ ^ ↑(2 * k) * rexp (-p * ‖x‖ ^ 2) = 2 * π / 2 * p ^ (-(↑(2 * k) + 2) / 2) * Gamma ((↑(2 * k) + 2) / 2)
    rw [neg_div, show (((2*k:ℕ):ℝ)+2)/2 = k+1 by push_cast; ring, Gamma_nat_eq_factorial, rpow_neg h.le, ← Nat.cast_succ] at this
    --> this : ∫ (x : ℂ), ‖x‖ ^ ↑(2 * k) * rexp (-p * ‖x‖ ^ 2) = 2 * π / 2 * (p ^ ↑k.succ)⁻¹ * ↑k.factorial
    simp only [rpow_natCast, rpow_two, pow_mul, Nat.succ_eq_add_one] at this
    --> this : ∫ (x : ℂ), (‖x‖ ^ 2) ^ k * rexp (-p * ‖x‖ ^ 2) = 2 * π / 2 * (p ^ (k + 1))⁻¹ * ↑k.factorial
    rw [this]; /-> ⊢ 2 * π / 2 * (p ^ (k + 1))⁻¹ * ↑k.factorial = π * ↑k.factorial / p ^ (k + 1) -/ ring
  have b : ∫ z : ℝ, z^j * Real.exp (-p*(z-P)^2) = ∑ i ∈ range (j+1), ch j i * P^(j-i) * (gm i / (2*p)^(i/2) * √(π/p)) := by
    rw [← integral_add_right_eq_self _ P]
    --> ⊢ ∫ (x : ℝ), (x + P) ^ j * rexp (-p * (x + P - P) ^ 2) ∂volume = …
    simp only [← zmom h, ← integral_const_mul]
    --> ⊢ … = ∑ x ∈ range (j + 1), ∫ (a : ℝ), ch j x * P ^ (j - x) * (a ^ x * rexp (-p * a ^ 2))
    rw [← integral_finsetSum _ fun i _ => (zi h i).const_mul _]
    --> ⊢ … = ∫ (a : ℝ), ∑ i ∈ range (j + 1), ch j i * P ^ (j - i) * (a ^ i * rexp (-p * a ^ 2))
    congr 1; ext z; rw [add_pow, sum_mul, add_sub_cancel_right]; /-> z : ℝ  ⊢ ∑ i ∈ range (j + 1), z ^ i * P ^ (j - i) * ↑(j.choose i) * rexp (-p * z ^ 2) = ∑ i ∈ range (j + 1), ch j i * P ^ (j - i) * (z ^ i * rexp (-p * z ^ 2)) -/ exact sum_congr rfl fun i _ => by unfold ch; /-> i : ℕ;  x✝ : i ∈ range (j + 1)  ⊢ … = ↑(j.choose i) * P ^ (j - i) * (z ^ i * rexp (-p * z ^ 2)) -/ ring
  have c := congrArg₂ (·*·) b a
  --> c : (∫ (z : ℝ), z ^ j * rexp (-p * (z - P) ^ 2)) * ∫ (w : ℂ), (‖w‖ ^ 2) ^ k * rexp (-p * ‖w‖ ^ 2) = (∑ i ∈ range (j + 1), ch j i * P ^ (j - i) * (↑(gm i) / (2 * p) ^ (i / 2) * √(π / p))) * (π * ↑k.factorial / p ^ (k + 1))
  rw [← integral_prod_mul] at c
  --> c : ∫ (z : ℝ × ℂ), z.1 ^ j * rexp (-p * (z.1 - P) ^ 2) * ((‖z.2‖ ^ 2) ^ k * rexp (-p * ‖z.2‖ ^ 2)) ∂volume.prod volume = …
  rw [int_emb]; refine Eq.trans ?_ (c.trans ?_)
  --> ⊢ ∫ (u : ℝ × ℂ), r2 (emb u) ^ k * (emb u).ofLp 2 ^ j * GG p P (emb u) = ∫ (z : ℝ × ℂ), z.1 ^ j * rexp (-p * (z.1 - P) ^ 2) * ((‖z.2‖ ^ 2) ^ k * rexp (-p * ‖z.2‖ ^ 2)) ∂volume.prod volume
  · congr 1; ext u; simp only [GG, nsq', r2_emb, z_emb, mul_add, exp_add]; /-> u : ℝ × ℂ  ⊢ (‖u.2‖ ^ 2) ^ k * u.1 ^ j * (rexp (-p * ‖u.2‖ ^ 2) * rexp (-p * (u.1 - P) ^ 2)) = u.1 ^ j * rexp (-p * (u.1 - P) ^ 2) * ((‖u.2‖ ^ 2) ^ k * rexp (-p * ‖u.2‖ ^ 2)) -/ ring
  --> ⊢ (∑ i ∈ range (j + 1), ch j i * P ^ (j - i) * (↑(gm i) / (2 * p) ^ (i / 2) * √(π / p))) * (π * ↑k.factorial / p ^ (k + 1)) = …
  · rw [MO, sum_mul, mul_sum]; /-> ⊢ ∑ i ∈ range (j + 1), … * (π * ↑k.factorial / p ^ (k + 1)) = ∑ i ∈ range (j + 1), ↑k.factorial / p ^ k * (ch j i * ↑(gm i) * P ^ (j - i) / (2 * p) ^ (i / 2) * (π / p * √(π / p))) -/ exact sum_congr rfl fun i _ => by ring
def SS (x : ℝ) (n : ℕ) : ℝ := ∑ i ∈ range (n+1), sch n i * boys i x
theorem SS_eq (x n) : SS x n = ∫ t in (0:ℝ)..1, (1-t^2)^n * Real.exp (-x*t^2) := by
  simp only [SS, boys, ← intervalIntegral.integral_const_mul]
  --> ⊢ ∑ i ∈ range (n + 1), ∫ (x_1 : ℝ) in 0..1, sch n i * (x_1 ^ (2 * i) * rexp (-x * x_1 ^ 2)) = …
  rw [← intervalIntegral.integral_finsetSum fun _ _ => Continuous.intervalIntegrable (by fun_prop) 0 1]
  --> ⊢ ∫ (x_1 : ℝ) in 0..1, ∑ i ∈ range (n + 1), … = …
  congr 1; ext t; rw [sub_eq_neg_add, add_pow, sum_mul]; /-> t : ℝ  ⊢ ∑ i ∈ range (n + 1), sch n i * (t ^ (2 * i) * rexp (-x * t ^ 2)) = ∑ i ∈ range (n + 1), (-t ^ 2) ^ i * 1 ^ (n - i) * ↑(n.choose i) * rexp (-x * t ^ 2) -/ exact sum_congr rfl fun i _ => by rw [sch, neg_pow (t^2)]; /-> i : ℕ;  x✝ : i ∈ range (n + 1)  ⊢ (-1) ^ i * ↑(n.choose i) * (t ^ (2 * i) * rexp (-x * t ^ 2)) = (-1) ^ i * (t ^ 2) ^ i * 1 ^ (n - i) * ↑(n.choose i) * rexp (-x * t ^ 2) -/ ring
theorem winv : Weight fun x : Space => ‖x‖⁻¹ := Weight.inv_norm Onto.id
theorem coul_gen (h : 0 < p) {f : Space → ℝ} (hf : Trial f) {g : ℝ → ℝ} (hg : Continuous g)
    (e : ∀ t, 2/√π * ∫ x, Real.exp (-t^2*‖x‖^2) * f x = g (t/√(p+t^2)) * (p/√(p+t^2)^3)) : ∫ x, ‖x‖⁻¹ * f x = ∫ t in (0:ℝ)..1, g t := by
  have c := hf.continuous
  --> c : Continuous f
  have k (x : Space) (a : ℝ) : ∫ t in Set.Ioi 0, 2/√π * (Real.exp (-t^2*‖x‖^2) * a) = ‖x‖⁻¹ * a := by
    rw [integral_const_mul, integral_mul_const, ← mul_assoc, ← coulomb_eq_integral (norm_nonneg x), one_div]
  have I : Integrable (fun z : Space × ℝ => 2/√π * (Real.exp (-z.2^2*‖z.1‖^2) * f z.1)) (volume.prod (volume.restrict (Set.Ioi 0))) := by
    refine (integrable_prod_iff (Continuous.aestronglyMeasurable (by fun_prop))).2 ⟨(Measure.ae_ne volume 0).mono fun x hx => ?_, ?_⟩
    --> x : Space;  hx : x ≠ 0
    --> ⊢ Integrable (fun y => 2 / √π * (rexp (-(x, y).2 ^ 2 * ‖(x, y).1‖ ^ 2) * f (x, y).1)) (volume.restrict (Set.Ioi 0))
    · refine ((((integrable_exp_neg_mul_sq (b := ‖x‖^2) (by positivity)).mul_const (f x)).const_mul (2/√π)).congr (.of_forall fun t => ?_)).restrict
      --> t : ℝ
      --> ⊢ (fun x_1 => 2 / √π * (rexp (-‖x‖ ^ 2 * x_1 ^ 2) * f x)) t = 2 / √π * (rexp (-(x, t).2 ^ 2 * ‖(x, t).1‖ ^ 2) * f (x, t).1)
      simp [mul_comm]
    --> ⊢ Integrable (fun x => ∫ (y : ℝ) in Set.Ioi 0, ‖2 / √π * (rexp (-(x, y).2 ^ 2 * ‖(x, y).1‖ ^ 2) * f (x, y).1)‖) volume
    · simp only [norm_mul, norm_of_nonneg (exp_pos _).le, norm_of_nonneg (by positivity : 0 ≤ 2/√π), k]
      --> ⊢ Integrable (fun x => ‖x‖⁻¹ * ‖f x‖) volume
      exact (winv.mul_rapid hf.rapid.abs).integrable
  have J := I.integral_prod_right
  --> J : Integrable (fun y => ∫ (x : Space), 2 / √π * (rexp (-(x, y).2 ^ 2 * ‖(x, y).1‖ ^ 2) * f (x, y).1)) (volume.restrict (Set.Ioi 0))
  simp only [← k]; rw [integral_integral_swap I]; simp only [integral_const_mul, e] at J ⊢
  --> J : Integrable (fun y => g (y / √(p + y ^ 2)) * (p / √(p + y ^ 2) ^ 3)) (volume.restrict (Set.Ioi 0))
  --> ⊢ ∫ (y : ℝ) in Set.Ioi 0, g (y / √(p + y ^ 2)) * (p / √(p + y ^ 2) ^ 3) = ∫ (t : ℝ) in 0..1, g t
  have d (s : ℝ) : HasDerivAt (fun s => s / √(p + s ^ 2)) (p / √(p + s ^ 2) ^ 3) s := by
    refine ((hasDerivAt_id' s).div (((hasDerivAt_pow 2 s).const_add p).sqrt (by positivity)) (by positivity)).congr_deriv ?_
    --> ⊢ (1 * √(p + s ^ 2) - s * (↑2 * s ^ (2 - 1) / (2 * √(p + s ^ 2)))) / √(p + s ^ 2) ^ 2 = p / √(p + s ^ 2) ^ 3
    push_cast; field_simp; rw [sq_sqrt (by positivity)]; /-> ⊢ p + s ^ 2 - s ^ 2 = p -/ ring
  have l : Filter.Tendsto (fun μ : ℝ => √(1 - p / (p + μ ^ 2))) .atTop (nhds 1) := by
    simpa using (((Filter.tendsto_atTop_add_const_left _ p (Filter.tendsto_pow_atTop two_ne_zero)).const_div_atTop p).const_sub 1).sqrt
  have l' : Filter.Tendsto (fun s => s / √(p + s ^ 2)) .atTop (nhds 1) := l.congr' ((Filter.eventually_ge_atTop 0).mono fun μ hμ => by
    --> μ : ℝ;  hμ : 0 ≤ μ  ⊢ √(1 - p / (p + μ ^ 2)) = (fun s => s / √(p + s ^ 2)) μ
    simp only [one_sub_div (by positivity : p + μ ^ 2 ≠ 0), add_sub_cancel_left, sqrt_div (sq_nonneg μ), sqrt_sq hμ])
  have D (u) := (hg.integral_hasStrictDerivAt 0 u).hasDerivAt
  --> D : ∀ (u : ℝ), HasDerivAt (fun u => ∫ (x : ℝ) in 0..u, g x) (g u) u
  simpa using integral_Ioi_of_hasDerivAt_of_tendsto' (fun t _ => (D _).comp t (d t)) J ((D 1).continuousAt.tendsto.comp l')
theorem mom_t (h : 0 < p) (k j : ℕ) (P) : Trial fun x => r2 x^k * x 2^j * GG p P x := by have := GG_t P h; /-> this : Trial (GG p P) -/ fun_prop
theorem coul (h : 0 < p) (k j P) : ∫ x, ‖x‖⁻¹ * (r2 x^k * x 2^j * GG p P x) = MO k j p P fun n => 2*π/p * SS (p*P^2) n := by
  rw [coul_gen h (mom_t h k j P) (g := fun t => MO k j p P fun n => 2*π/p * ((1-t^2)^n * Real.exp (-(p*P^2)*t^2))) (by unfold MO; /-> ⊢ Continuous fun t => ↑k.factorial / p ^ k * ∑ i ∈ range (j + 1), ch j i * ↑(gm i) * P ^ (j - i) / (2 * p) ^ (i / 2) * (fun n => 2 * π / p * ((1 - t ^ 2) ^ n * rexp (-(p * P ^ 2) * t ^ 2))) (k + (j - i) + i / 2) -/ fun_prop)]
  --> ⊢ (∫ (t : ℝ) in 0..1, MO k j p P fun n => 2 * π / p * ((1 - t ^ 2) ^ n * rexp (-(p * P ^ 2) * t ^ 2))) = …
  · simp only [MO, intervalIntegral.integral_const_mul]
    --> ⊢ ↑k.factorial / p ^ k * ∫ (x : ℝ) in 0..1, ∑ x_1 ∈ range (j + 1), ch j x_1 * ↑(gm x_1) * P ^ (j - x_1) / (2 * p) ^ (x_1 / 2) * (2 * π / p * ((1 - x ^ 2) ^ (k + (j - x_1) + x_1 / 2) * rexp (-(p * P ^ 2) * x ^ 2))) = ↑k.factorial / p ^ k * ∑ x ∈ range (j + 1), ch j x * ↑(gm x) * P ^ (j - x) / (2 * p) ^ (x / 2) * (2 * π / p * SS (p * P ^ 2) (k + (j - x) + x / 2))
    rw [intervalIntegral.integral_finsetSum fun _ _ => Continuous.intervalIntegrable (by fun_prop) 0 1]
    --> ⊢ ↑k.factorial / p ^ k * ∑ i ∈ range (j + 1), ∫ (x : ℝ) in 0..1, ch j i * ↑(gm i) * P ^ (j - i) / (2 * p) ^ (i / 2) * (2 * π / p * ((1 - x ^ 2) ^ (k + (j - i) + i / 2) * rexp (-(p * P ^ 2) * x ^ 2))) = …
    simp only [SS_eq, intervalIntegral.integral_const_mul]
  --> ⊢ ∀ (t : ℝ), 2 / √π * ∫ (x : Space), rexp (-t ^ 2 * ‖x‖ ^ 2) * … = (MO k j p P fun n => 2 * π / p * ((1 - (t / √(p + t ^ 2)) ^ 2) ^ n * rexp (-(p * P ^ 2) * (t / √(p + t ^ 2)) ^ 2))) * (p / √(p + t ^ 2) ^ 3)
  intro t
  --> t : ℝ
  have s : 0 < p+t^2 := by positivity
  have e (x : Space) : Real.exp (-t^2*‖x‖^2) * (r2 x^k * x 2^j * GG p P x) = Real.exp (-(p*P^2)*(t^2/(p+t^2))) * (r2 x^k * x 2^j * GG (p+t^2) (p*P/(p+t^2)) x) := by
    rw [mul_left_comm, mul_left_comm (Real.exp _)]; congr 1
    --> ⊢ rexp (-t ^ 2 * ‖x‖ ^ 2) * GG p P x = … * …
    simp only [GG, nsq', ← exp_add]; rw [nsq]; congr 1; field_simp; /-> ⊢ (-(t ^ 2 * (r2 x + x.ofLp 2 ^ 2)) + -(p * (r2 x + (x.ofLp 2 - P) ^ 2))) * (p + t ^ 2) = -(t ^ 2 * p * P ^ 2) + -(r2 x * (p + t ^ 2) ^ 2 + (x.ofLp 2 * (p + t ^ 2) - p * P) ^ 2) -/ ring
  simp only [e, integral_const_mul, plain s, MO, div_pow t, sq_sqrt s.le, one_sub_div s.ne', add_sub_cancel_right, mul_sum, sum_mul, pow_succ (√(p+t^2)) 2, sqrt_div pi_pos.le]
  refine sum_congr rfl fun i _ => ?_
  --> i : ℕ;  x✝ : i ∈ range (j + 1)  ⊢ (long)
  generalize p+t^2 = u at s
  --> u : ℝ;  s : 0 < u
  --> ⊢ 2 / √π * (rexp (-(p * P ^ 2) * (t ^ 2 / u)) * (↑k.factorial / u ^ k * (ch j i * ↑(gm i) * (p * P / u) ^ (j - i) / (2 * u) ^ (i / 2) * (π / u * (√π / √u))))) = ↑k.factorial / p ^ k * (ch j i * ↑(gm i) * P ^ (j - i) / (2 * p) ^ (i / 2) * (2 * π / p * ((p / u) ^ (k + (j - i) + i / 2) * rexp (-(p * P ^ 2) * (t ^ 2 / u))))) * (p / (u * √u))
  generalize Real.exp _ = E
  --> E : ℝ
  --> ⊢ 2 / √π * (E * …) = ↑k.factorial / p ^ k * (… * (2 * π / p * ((p / u) ^ (k + (j - i) + i / 2) * E))) * (p / (u * √u))
  simp only [pow_add, div_pow, mul_pow]; /-> ⊢ 2 / √π * (E * (↑k.factorial / u ^ k * (ch j i * ↑(gm i) * (p ^ (j - i) * P ^ (j - i) / u ^ (j - i)) / (2 ^ (i / 2) * u ^ (i / 2)) * (π / u * (√π / √u))))) = ↑k.factorial / p ^ k * (ch j i * ↑(gm i) * P ^ (j - i) / (2 ^ (i / 2) * p ^ (i / 2)) * (2 * π / p * (p ^ k / u ^ k * (p ^ (j - i) / u ^ (j - i)) * (p ^ (i / 2) / u ^ (i / 2)) * E))) * (p / (u * √u)) -/ field_simp
theorem SS_down {n L} (h : n ≤ L) (x) : ∑ i ∈ range (n+1), sch n i * qm_boys_down i (L-i) x (Real.exp (-x)) (boys L x) = SS x n :=
  sum_congr rfl fun i hi => by rw [boys_down (by grind)]
def KK (r : ℕ) (x : Space) : ℝ := if r = 0 then ‖x‖⁻¹ else ‖x‖
theorem KK_w (r) : Weight (KK r) := by unfold KK; /-> ⊢ Weight fun x => if r = 0 then ‖x‖⁻¹ else ‖x‖ -/ split_ifs <;> fun_prop
theorem rad_eq (h : 0 < p) (r k P) : ∫ x, r2 x^k * (KK r x * GG p P x) = rad r k p P := by
  have g0 : gm 0 = 1 := by rw [gm]; /-> ⊢ (if 0 = 0 then 1 else if 0 = 1 then 0 else (0 - 1) * gm (0 - 2)) = 1 -/ simp
  have g1 : gm 1 = 0 := by rw [gm]; /-> ⊢ (if 1 = 0 then 1 else if 1 = 1 then 0 else (1 - 1) * gm (1 - 2)) = 0 -/ simp
  have g2 : gm 2 = 1 := by rw [gm]; /-> ⊢ (if 2 = 0 then 1 else if 2 = 1 then 0 else (2 - 1) * gm (2 - 2)) = 1 -/ simp [g0]
  simp (disch := omega) only [rad, radT, KK, SS_down]; split_ifs
  --> h✝ : r = 0
  --> ⊢ ∫ (x : Space), r2 x ^ k * (‖x‖⁻¹ * GG p P x) = 2 * π / p * ↑k.factorial / p ^ k * SS (p * P ^ 2) k
  · convert coul h k 0 P using 1
    --> ⊢ ∫ (x : Space), r2 x ^ k * (‖x‖⁻¹ * GG p P x) = ∫ (x : Space), ‖x‖⁻¹ * (r2 x ^ k * x.ofLp 2 ^ 0 * GG p P x)
    · congr 1; ext x; /-> x : Space  ⊢ r2 x ^ k * (‖x‖⁻¹ * GG p P x) = ‖x‖⁻¹ * (r2 x ^ k * x.ofLp 2 ^ 0 * GG p P x) -/ ring
    --> ⊢ 2 * π / p * ↑k.factorial / p ^ k * SS (p * P ^ 2) k = MO k 0 p P fun n => 2 * π / p * SS (p * P ^ 2) n
    · simp [MO, ch, g0]; /-> ⊢ 2 * π / p * ↑k.factorial / p ^ k * SS (p * P ^ 2) k = ↑k.factorial / p ^ k * (2 * π / p * SS (p * P ^ 2) k) -/ ring
  --> h✝ : ¬r = 0
  --> ⊢ ∫ (x : Space), r2 x ^ k * (‖x‖ * GG p P x) = 2 * π / p * ↑k.factorial / p ^ k * (((↑k + 1.5) * SS (p * P ^ 2) (k + 1) + p * P ^ 2 * SS (p * P ^ 2) (k + 2)) / p)
  · have := congrArg₂ (·+·) (coul h (k+1) 0 P) (coul h k 2 P)
    --> this : (∫ (x : Space), ‖x‖⁻¹ * (r2 x ^ (k + 1) * x.ofLp 2 ^ 0 * GG p P x)) + ∫ (x : Space), ‖x‖⁻¹ * (r2 x ^ k * x.ofLp 2 ^ 2 * GG p P x) = (MO (k + 1) 0 p P fun n => 2 * π / p * SS (p * P ^ 2) n) + MO k 2 p P fun n => 2 * π / p * SS (p * P ^ 2) n
    rw [← integral_add (winv.mul_rapid (mom_t h _ _ _).rapid).integrable (winv.mul_rapid (mom_t h _ _ _).rapid).integrable] at this
    --> this : ∫ (a : Space), ‖a‖⁻¹ * (r2 a ^ (k + 1) * a.ofLp 2 ^ 0 * GG p P a) + ‖a‖⁻¹ * (r2 a ^ k * a.ofLp 2 ^ 2 * GG p P a) = …
    convert this using 1
    --> ⊢ … = ∫ (a : Space), ‖a‖⁻¹ * (r2 a ^ (k + 1) * a.ofLp 2 ^ 0 * GG p P a) + ‖a‖⁻¹ * (r2 a ^ k * a.ofLp 2 ^ 2 * GG p P a)
    · congr 1; ext x
      --> x : Space
      --> ⊢ r2 x ^ k * (‖x‖ * GG p P x) = ‖x‖⁻¹ * (r2 x ^ (k + 1) * x.ofLp 2 ^ 0 * GG p P x) + ‖x‖⁻¹ * (r2 x ^ k * x.ofLp 2 ^ 2 * GG p P x)
      have : ‖x‖ = ‖x‖⁻¹ * (r2 x + x 2^2) := by rw [← nsq]; /-> ⊢ ‖x‖ = ‖x‖⁻¹ * ‖x‖ ^ 2 -/ grind
      linear_combination (r2 x^k * GG p P x) * this
    --> ⊢ … = (MO (k + 1) 0 p P fun n => 2 * π / p * SS (p * P ^ 2) n) + MO k 2 p P fun n => 2 * π / p * SS (p * P ^ 2) n
    · simp [MO, ch, g0, g1, g2, sum_range_succ, Nat.factorial_succ]; field_simp; /-> ⊢ 2 * … * p ^ (k + 1) = 2 * p * p ^ k * SS (p * P ^ 2) (k + 1) * (↑k + 1) + p ^ (k + 1) * (2 * p * P ^ 2 * SS (p * P ^ 2) (k + 2) + SS (p * P ^ 2) (k + 1)) -/ ring
theorem AA_eq (a c) (l m : ℝ) (W w : ℂ) : (l*w+W)^a * (m*w+W)^c = ∑ k ∈ range (a+c+1), AA a c k l m * (w^k * W^(a+c-k)) := by
  rw [add_pow, add_pow, sum_mul_sum]; simp only [AA, Complex.ofReal_sum, sum_mul]
  --> ⊢ ∑ i ∈ range (a + 1), ∑ j ∈ range (c + 1), (↑l * w) ^ i * W ^ (a - i) * ↑(a.choose i) * ((↑m * w) ^ j * W ^ (c - j) * ↑(c.choose j)) = ∑ x ∈ range (a + c + 1), ∑ i ∈ range (a + 1), ↑(if i ≤ x ∧ x ≤ c + i then ch a i * l ^ i * (ch c (x - i) * m ^ (x - i)) else 0) * (w ^ x * W ^ (a + c - x))
  conv_rhs => rw [sum_comm]
  --> ⊢ … = ∑ y ∈ range (a + 1), ∑ x ∈ range (a + c + 1), ↑(if y ≤ x ∧ x ≤ c + y then ch a y * l ^ y * (ch c (x - y) * m ^ (x - y)) else 0) * (w ^ x * W ^ (a + c - x))
  refine sum_congr rfl fun i hi => ?_
  --> i : ℕ;  hi : i ∈ range (a + 1)
  --> ⊢ … = ∑ x ∈ range (a + c + 1), ↑(if i ≤ x ∧ x ≤ c + i then ch a i * l ^ i * (ch c (x - i) * m ^ (x - i)) else 0) * (w ^ x * W ^ (a + c - x))
  refine sum_of_injOn (·+i) (by intro a _ b _; simp) (by intro a; simp; grind) (fun k hk n => ?_) fun k hk => ?_
  --> k : ℕ;  hk : k ∈ range (a + c + 1);  n : k ∉ (fun x => x + i) '' ↑(range (c + 1))
  --> ⊢ ↑(if i ≤ k ∧ k ≤ c + i then ch a i * l ^ i * (ch c (k - i) * m ^ (k - i)) else 0) * (w ^ k * W ^ (a + c - k)) = 0
  · rw [if_neg]; simp; intro h; /-> h : i ≤ k ∧ k ≤ c + i  ⊢ False -/ exact n ⟨k-i, by simp; omega, by simp; /-> ⊢ k - i + i = k -/ omega⟩
  --> k : ℕ;  hk : k ∈ range (c + 1)
  --> ⊢ … * ((↑m * w) ^ k * W ^ (c - k) * ↑(c.choose k)) = ↑(if i ≤ k + i ∧ k + i ≤ c + i then ch a i * l ^ i * (ch c (k + i - i) * m ^ (k + i - i)) else 0) * (w ^ (k + i) * W ^ (a + c - (k + i)))
  · rw [if_pos (by grind), show a+c-(k+i) = (a-i)+(c-k) by grind]; simp [ch]; /-> ⊢ … = ↑(a.choose i) * ↑l ^ i * (↑(c.choose k) * ↑m ^ k) * (w ^ (k + i) * W ^ (a - i + (c - k))) -/ ring
def II (r : ℕ) (k : ℕ) (p P q Q : ℝ) : ℝ := rad r k (p*q/(p+q)) (P-Q) * (π/(p+q)*√(π/(p+q)))
theorem two (hp : 0 < p) (hq : 0 < q) (P Q r a b c d) :
    Integrable (fun z : Space × Space => mo a b z.1 * mo c d z.2 * (KK r (z.1-z.2) * (GG p P z.1 * GG q Q z.2) : ℝ)) ∧
    ∫ z : Space × Space, mo a b z.1 * mo c d z.2 * (KK r (z.1-z.2) * (GG p P z.1 * GG q Q z.2) : ℝ) =
    ((if a+c = b+d then ∑ k ∈ range (a+c+1), AA a c k (q/(p+q)) (q/(p+q)-1) * AA b d k (q/(p+q)) (q/(p+q)-1) * ((a+c-k).factorial / (p+q)^(a+c-k)) * II r k p P q Q else 0 : ℝ) : ℂ) := by
  have s := add_pos hp hq
  --> s : 0 < p + q
  have al : 0 < p*q/(p+q) := by positivity
  set l := q/(p+q) with hl
  --> ⊢ … ∧ … = ↑(if a + c = b + d then ∑ k ∈ range (a + c + 1), AA a c k l (l - 1) * AA b d k l (l - 1) * … * II r k p P q Q else 0)
  let e : Space × Space ≃ₜ Space × Space := ⟨⟨fun z => (l • z.1 + z.2, (l-1) • z.1 + z.2), fun z => (z.1-z.2, z.1 - l • (z.1-z.2)), fun z => by refine Prod.ext ?_ ?_ <;> dsimp only <;> module, fun z => by refine Prod.ext ?_ ?_ <;> dsimp only <;> module⟩, by fun_prop, by fun_prop⟩
  have m : MeasurePreserving e := by
    have := (measurePreserving_add_prod (volume : Measure Space) volume).comp ((MeasurePreserving.id volume).skew_product (g := fun r X : Space => (l-1) • r + X) (by fun_prop) (.of_forall fun r => map_add_left_eq_self volume _))
    --> this : MeasurePreserving ((fun z => (z.1 + z.2, z.2)) ∘ fun p => (id p.1, (l - 1) • p.1 + p.2)) (volume.prod volume) (volume.prod volume)
    convert this using 1 <;> try rfl
    --> ⊢ ⇑e = (fun z => (z.1 + z.2, z.2)) ∘ fun p => (id p.1, (l - 1) • p.1 + p.2)
    funext z; refine Prod.ext ?_ rfl; change l • z.1 + z.2 = z.1 + ((l-1) • z.1 + z.2); /-> z : Space × Space -/ module
  rw [← m.integrable_comp_emb e.measurableEmbedding, ← m.integral_comp e.measurableEmbedding]
  --> ⊢ Integrable (… ∘ ⇑e) volume ∧ ∫ (x : Space × Space), mo a b (e x).1 * mo c d (e x).2 * ↑(KK r ((e x).1 - (e x).2) * (GG p P (e x).1 * GG q Q (e x).2)) ∂volume = …
  have E (z) : mo a b (e z).1 * mo c d (e z).2 * (KK r ((e z).1-(e z).2) * (GG p P (e z).1 * GG q Q (e z).2) : ℝ) =
      ∑ k ∈ range (a+c+1), ∑ j ∈ range (b+d+1), ((AA a c k l (l-1) * AA b d j l (l-1) : ℝ) : ℂ) * ((mo k j z.1 * (KK r z.1 * GG (p*q/(p+q)) (P-Q) z.1 : ℝ)) * (mo (a+c-k) (b+d-j) z.2 * GG (p+q) ((p*P+q*Q)/(p+q)) z.2)) := by
    rw [show e z = (l • z.1 + z.2, (l-1) • z.1 + z.2) from rfl]; dsimp only
    --> ⊢ mo a b (l • z.1 + z.2) * mo c d ((l - 1) • z.1 + z.2) * ↑(KK r (l • z.1 + z.2 - ((l - 1) • z.1 + z.2)) * (GG p P (l • z.1 + z.2) * GG q Q ((l - 1) • z.1 + z.2))) = …
    have g : GG p P (l • z.1 + z.2) * GG q Q ((l-1) • z.1 + z.2) = GG (p*q/(p+q)) (P-Q) z.1 * GG (p+q) ((p*P+q*Q)/(p+q)) z.2 := by
      simp only [GG, ← exp_add, nsq', r2, hl]; congr 1; simp; field_simp; ring
    have w (t : ℝ) : ww (t • z.1 + z.2) = t * ww z.1 + ww z.2 := by apply Complex.ext <;> simp [ww]
    rw [g, show l • z.1 + z.2 - ((l-1) • z.1 + z.2) = z.1 by module, mo, mo, mul_mul_mul_comm (ww _ ^ a)]
    --> ⊢ ww (l • z.1 + z.2) ^ a * ww ((l - 1) • z.1 + z.2) ^ c * ((starRingEnd ℂ) (ww (l • z.1 + z.2)) ^ b * (starRingEnd ℂ) (ww ((l - 1) • z.1 + z.2)) ^ d) * ↑(KK r z.1 * (GG (p * q / (p + q)) (P - Q) z.1 * GG (p + q) ((p * P + q * Q) / (p + q)) z.2)) = …
    simp only [w, map_add, map_mul, Complex.conj_ofReal]
    --> ⊢ (↑l * ww z.1 + ww z.2) ^ a * (↑(l - 1) * ww z.1 + ww z.2) ^ c * ((↑l * (starRingEnd ℂ) (ww z.1) + (starRingEnd ℂ) (ww z.2)) ^ b * (↑(l - 1) * (starRingEnd ℂ) (ww z.1) + (starRingEnd ℂ) (ww z.2)) ^ d) * … = …
    rw [AA_eq, AA_eq, sum_mul_sum]; simp only [sum_mul]
    --> ⊢ ∑ x ∈ range (a + c + 1), ∑ i ∈ range (b + d + 1), ↑(AA a c x l (l - 1)) * (ww z.1 ^ x * ww z.2 ^ (a + c - x)) * (↑(AA b d i l (l - 1)) * ((starRingEnd ℂ) (ww z.1) ^ i * (starRingEnd ℂ) (ww z.2) ^ (b + d - i))) * … = …
    exact sum_congr rfl fun k _ => sum_congr rfl fun j _ => by simp only [mo]; push_cast; /-> k : ℕ;  x✝¹ : k ∈ range (a + c + 1);  j : ℕ;  x✝ : j ∈ range (b + d + 1)  ⊢ (long) -/ ring
  have I (k j) := ((mo_i k j ((KK_w r).mul_rapid (GG_t (P-Q) al).rapid)).mul_prod (mo_i (a+c-k) (b+d-j) (GG_t ((p*P+q*Q)/(p+q)) s).decays)).const_mul ((AA a c k l (l-1) * AA b d j l (l-1) : ℝ) : ℂ)
  --> I : ∀ (k j : ℕ), Integrable (fun x => ↑(AA a c k l (l - 1) * AA b d j l (l - 1)) * (mo k j x.1 * ↑(KK r x.1 * GG (p * q / (p + q)) (P - Q) x.1) * (mo (a + c - k) (b + d - j) x.2 * ↑(GG (p + q) ((p * P + q * Q) / (p + q)) x.2)))) (volume.prod volume)
  simp only [Function.comp_def, E, Measure.volume_eq_prod]
  refine ⟨integrable_finsetSum _ fun k _ => integrable_finsetSum _ fun j _ => I k j, ?_⟩
  --> ⊢ ∫ (x : Space × Space), ∑ k ∈ range (a + c + 1), ∑ j ∈ range (b + d + 1), ↑(AA a c k l (l - 1) * AA b d j l (l - 1)) * (mo k j x.1 * ↑(KK r x.1 * GG (p * q / (p + q)) (P - Q) x.1) * (mo (a + c - k) (b + d - j) x.2 * ↑(GG (p + q) ((p * P + q * Q) / (p + q)) x.2))) ∂volume.prod volume = …
  rw [integral_finsetSum _ fun k _ => integrable_finsetSum _ fun j _ => I k j]
  --> ⊢ ∑ i ∈ range (a + c + 1), ∫ (a_1 : Space × Space), ∑ i_1 ∈ range (b + d + 1), ↑(AA a c i l (l - 1) * AA b d i_1 l (l - 1)) * (mo i i_1 a_1.1 * ↑(KK r a_1.1 * GG (p * q / (p + q)) (P - Q) a_1.1) * (mo (a + c - i) (b + d - i_1) a_1.2 * ↑(GG (p + q) ((p * P + q * Q) / (p + q)) a_1.2))) ∂volume.prod volume = …
  have ax : Ax (KK r) := fun x y h k => by have : ‖x‖ = ‖y‖ := ax_n x y h k; /-> x y : Space;  h : r2 x = r2 y;  k : x.ofLp 2 = y.ofLp 2  ⊢ KK r x = KK r y -/ simp only [KK, this]
  have pl (k P) := plain s k 0 P
  --> pl : ∀ (k : ℕ) (P : ℝ), ∫ (x : Space), r2 x ^ k * x.ofLp 2 ^ 0 * GG (p + q) P x = MO k 0 (p + q) P fun x => π / (p + q) * √(π / (p + q))
  simp only [pow_zero, mul_one] at pl
  --> pl : ∀ (k : ℕ) (P : ℝ), ∫ (x : Space), r2 x ^ k * GG (p + q) P x = …
  have pm (k j n o R) := integral_prod_mul (μ := volume) (ν := volume) (fun x => mo k j x * (KK r x * GG (p*q/(p+q)) (P-Q) x : ℝ)) (fun x => mo n o x * GG (p+q) R x)
  --> pm : ∀ (k j n o : ℕ) (R : ℝ), ∫ (z : Space × Space), mo k j z.1 * ↑(KK r z.1 * GG (p * q / (p + q)) (P - Q) z.1) * (mo n o z.2 * ↑(GG (p + q) R z.2)) ∂volume.prod volume = (∫ (x : Space), mo k j x * ↑(KK r x * GG (p * q / (p + q)) (P - Q) x)) * ∫ (y : Space), mo n o y * ↑(GG (p + q) R y)
  simp only [fun k => integral_finsetSum (range (b+d+1)) fun j _ => I k j, integral_const_mul, pm, (ax.mul (ax_G _ _)).int, (ax_G _ _).int, rad_eq al, pl]
  --> ⊢ ∑ x ∈ range (a + c + 1), ∑ x_1 ∈ range (b + d + 1), ↑(AA a c x l (l - 1) * AA b d x_1 l (l - 1)) * (↑(if x = x_1 then rad r x (p * q / (p + q)) (P - Q) else 0) * ↑(if a + c - x = b + d - x_1 then MO (a + c - x) 0 (p + q) ((p * P + q * Q) / (p + q)) fun x => π / (p + q) * √(π / (p + q)) else 0)) = …
  simp only [← Complex.ofReal_mul, ← Complex.ofReal_sum]; congr 1
  --> ⊢ ∑ i ∈ range (a + c + 1), ∑ i_1 ∈ range (b + d + 1), AA a c i l (l - 1) * AA b d i_1 l (l - 1) * ((if i = i_1 then rad r i (p * q / (p + q)) (P - Q) else 0) * if a + c - i = b + d - i_1 then MO (a + c - i) 0 (p + q) ((p * P + q * Q) / (p + q)) … else 0) = if a + c = b + d then … else 0
  split_ifs with h
  --> h : a + c = b + d  ⊢ (long)
  · refine sum_congr rfl fun k hk => ?_
    --> k : ℕ;  hk : k ∈ range (a + c + 1)
    --> ⊢ ∑ i ∈ range (b + d + 1), AA a c k l (l - 1) * AA b d i l (l - 1) * ((if k = i then rad r k (p * q / (p + q)) (P - Q) else 0) * if a + c - k = b + d - i then MO (a + c - k) 0 (p + q) ((p * P + q * Q) / (p + q)) … else 0) = …
    have g0 : gm 0 = 1 := by rw [gm]; simp
    rw [← h, sum_eq_single_of_mem k hk (by intro j _ n; simp [n.symm])]; simp [MO, II, ch, g0]; /-> ⊢ … * (rad r k (p * q / (p + q)) (P - Q) * (↑(a + c - k).factorial / (p + q) ^ (a + c - k) * (π / (p + q) * √(π / (p + q))))) = AA a c k l (l - 1) * AA b d k l (l - 1) * … * (rad r k (p * q / (p + q)) (P - Q) * (π / (p + q) * √(π / (p + q)))) -/ ring
  --> h : ¬a + c = b + d
  --> ⊢ ∑ i ∈ range (a + c + 1), ∑ i_1 ∈ range (b + d + 1), AA a c i l (l - 1) * AA b d i_1 l (l - 1) * ((if i = i_1 then rad r i (p * q / (p + q)) (P - Q) else 0) * if a + c - i = b + d - i_1 then MO (a + c - i) 0 (p + q) ((p * P + q * Q) / (p + q)) fun x => π / (p + q) * √(π / (p + q)) else 0) = 0
  · exact sum_eq_zero fun k hk => sum_eq_zero fun j hj => by split_ifs <;> first | (simp; done) | (simp only [mem_range] at hk hj; omega)
end W
end
end

-- Module Ob
section
noncomputable section
namespace W
open QM Finset Numerics Real
def am (μ : ℕ) := (μ-6)+(6-μ)
def ang (μ : ℕ) (x : Space) := mo (μ-6) (6-μ) x
def cas (μ : ℕ) (x : Space) : ℝ := (ang μ x).re + (ang μ x).im
@[fun_prop] theorem cas_t (μ) : Tempered (cas μ) := (mo_t _ _).1.add (mo_t _ _).2
theorem cas_int {f} (h : Ax f) (d : Decays f) (μ ν) : ∫ x, cas μ x * cas ν x * f x = if μ = ν then ∫ x, r2 x ^ am μ * f x else 0 := by
  have e (x) : cas μ x * cas ν x * f x = RCLike.re (mo (μ-6+(6-ν)) (6-μ+(ν-6)) x * f x) + RCLike.im (mo (μ-6+(ν-6)) (6-μ+(6-ν)) x * f x) := by
    rw [← mo_mul, ← mo_mul, ← mo_conj (ν-6) (6-ν)]; simp [cas, ang]; /-> ⊢ ((mo (μ - 6) (6 - μ) x).re + (mo (μ - 6) (6 - μ) x).im) * ((mo (ν - 6) (6 - ν) x).re + (mo (ν - 6) (6 - ν) x).im) * f x = ((mo (μ - 6) (6 - μ) x).re * (mo (ν - 6) (6 - ν) x).re + (mo (μ - 6) (6 - μ) x).im * (mo (ν - 6) (6 - ν) x).im) * f x + ((mo (μ - 6) (6 - μ) x).re * (mo (ν - 6) (6 - ν) x).im + (mo (μ - 6) (6 - μ) x).im * (mo (ν - 6) (6 - ν) x).re) * f x -/ ring
  simp only [e]
  --> ⊢ ∫ (x : Space), RCLike.re (mo (μ - 6 + (6 - ν)) (6 - μ + (ν - 6)) x * ↑(f x)) + RCLike.im (mo (μ - 6 + (ν - 6)) (6 - μ + (6 - ν)) x * ↑(f x)) = …
  rw [integral_add (mo_i _ _ d).re (mo_i _ _ d).im, integral_re (mo_i _ _ d), integral_im (mo_i _ _ d), h.int, h.int]
  --> ⊢ RCLike.re ↑(if μ - 6 + (6 - ν) = 6 - μ + (ν - 6) then ∫ (x : Space), r2 x ^ (μ - 6 + (6 - ν)) * f x else 0) + RCLike.im ↑(if μ - 6 + (ν - 6) = 6 - μ + (6 - ν) then ∫ (x : Space), r2 x ^ (μ - 6 + (ν - 6)) * f x else 0) = …
  simp only [RCLike.re_to_complex, RCLike.im_to_complex, Complex.ofReal_re, Complex.ofReal_im, add_zero]
  --> ⊢ (if μ - 6 + (6 - ν) = 6 - μ + (ν - 6) then ∫ (x : Space), r2 x ^ (μ - 6 + (6 - ν)) * f x else 0) = if μ = ν then ∫ (x : Space), r2 x ^ am μ * f x else 0
  by_cases k : μ = ν
  --> k : μ = ν
  · subst k; rw [if_pos (by omega), if_pos rfl]; /-> e : ∀ (x : Space), cas μ x * cas μ x * f x = RCLike.re (mo (μ - 6 + (6 - μ)) (6 - μ + (μ - 6)) x * ↑(f x)) + RCLike.im (mo (μ - 6 + (μ - 6)) (6 - μ + (6 - μ)) x * ↑(f x))  ⊢ ∫ (x : Space), r2 x ^ (μ - 6 + (6 - μ)) * f x = ∫ (x : Space), r2 x ^ am μ * f x -/ rfl
  --> k : ¬μ = ν
  · rw [if_neg (by omega), if_neg k]
def pr (μ : ℕ) (a A : ℝ) (x : Space) := cas μ x * GG a A x
theorem pr_t {a} (h : 0 < a) (μ A) : Trial (pr μ a A) := by have := GG_t A h; unfold pr; /-> this : Trial (GG a A)  ⊢ Trial fun x => cas μ x * GG a A x -/ fun_prop
def kin (m : ℕ) (a A : ℝ) (x : Space) := a*(2*m+3) - 2*a^2*‖x - cz A‖^2
def hh (s : ℝ) (c : ℂ) (m : ℕ) (x : Space) : ℝ := (c * ((x 0 : ℂ) + s * Complex.I * x 1)^m).re
@[fun_prop] theorem hh_s (s c m) {n} : ContDiff ℝ n (hh s c m) := by
  have k (i) : ContDiff ℝ n fun x : Space => (x i : ℂ) := Complex.ofRealCLM.contDiff.comp (by fun_prop)
  exact Complex.reCLM.contDiff.comp (contDiff_const.mul (((k 0).add (contDiff_const.mul (k 1))).pow m))
@[fun_prop] theorem hh_d (s c m) : Differentiable ℝ (hh s c m) := (hh_s s c m (n := 1)).differentiable (by simp)
theorem hh_pd (s c m v x) : pd v (hh s c m) x = hh s (c * m * (v 0 + s * Complex.I * v 1)) (m-1) x := by
  refine pd_of_line (hh_d _ _ _ _) ?_
  --> ⊢ HasDerivAt (fun t => hh s c m (x + t • v)) (hh s … (m - 1) x) 0
  have := (((((hasDerivAt_id' ((0:ℝ):ℂ)).mul_const (v 0 + s * Complex.I * v 1)).const_add (x 0 + s * Complex.I * x 1)).fun_pow m).const_mul c).real_of_complex
  --> this : HasDerivAt (fun x_1 => (c * (↑(x.ofLp 0) + ↑s * Complex.I * ↑(x.ofLp 1) + ↑x_1 * (↑(v.ofLp 0) + ↑s * Complex.I * ↑(v.ofLp 1))) ^ m).re) (c * (↑m * (↑(x.ofLp 0) + ↑s * Complex.I * ↑(x.ofLp 1) + ↑0 * (↑(v.ofLp 0) + ↑s * Complex.I * ↑(v.ofLp 1))) ^ (m - 1) * (1 * (↑(v.ofLp 0) + ↑s * Complex.I * ↑(v.ofLp 1))))).re 0
  convert this using 1 <;> try rfl
  --> ⊢ (fun t => hh s c m (x + t • v)) = fun x_1 => (c * (↑(x.ofLp 0) + ↑s * Complex.I * ↑(x.ofLp 1) + ↑x_1 * …) ^ m).re
  · ext t; unfold hh; congr 3; simp; /-> t : ℝ  ⊢ ↑(x.ofLp 0) + ↑t * ↑(v.ofLp 0) + ↑s * Complex.I * (↑(x.ofLp 1) + ↑t * ↑(v.ofLp 1)) = … + ↑t * … -/ ring
  --> ⊢ hh s … (m - 1) x = (c * (↑m * (↑(x.ofLp 0) + ↑s * Complex.I * ↑(x.ofLp 1) + ↑0 * (↑(v.ofLp 0) + ↑s * Complex.I * ↑(v.ofLp 1))) ^ (m - 1) * (1 * (↑(v.ofLp 0) + ↑s * Complex.I * ↑(v.ofLp 1))))).re
  · unfold hh; congr 1; simp; /-> ⊢ c * ↑m * … * (↑(x.ofLp 0) + ↑s * Complex.I * ↑(x.ofLp 1)) ^ (m - 1) = c * (↑m * (↑(x.ofLp 0) + ↑s * Complex.I * ↑(x.ofLp 1)) ^ (m - 1) * …) -/ ring
theorem cas_hh (μ) : ∃ s : ℝ, s^2 = 1 ∧ cas μ = hh s (1-Complex.I) (am μ) := by
  have k (z : ℂ) : ((1-Complex.I)*z).re = z.re+z.im := by simp
  rcases le_total μ 6 with h|h
  --> h : μ ≤ 6
  · refine ⟨-1, by simp, funext fun x => ?_⟩
    --> x : Space  ⊢ cas μ x = hh (-1) (1 - Complex.I) (am μ) x
    rw [cas, ← k, hh]; congr 2; simp [ang, mo, am, Nat.sub_eq_zero_of_le h]; congr 1; /-> ⊢ (starRingEnd ℂ) (ww x) = ↑(x.ofLp 0) + -(Complex.I * ↑(x.ofLp 1)) -/ apply Complex.ext <;> simp [ww]
  --> h : 6 ≤ μ
  · refine ⟨1, by simp, funext fun x => ?_⟩
    --> x : Space  ⊢ cas μ x = hh 1 (1 - Complex.I) (am μ) x
    rw [cas, ← k, hh]; congr 2; simp [ang, mo, am, Nat.sub_eq_zero_of_le h]; congr 1; /-> ⊢ ww x = ↑(x.ofLp 0) + Complex.I * ↑(x.ofLp 1) -/ apply Complex.ext <;> simp [ww]
theorem GG_s (a A) {n} : ContDiff ℝ n (GG a A) := (contDiff_const.mul ((contDiff_id.sub contDiff_const).norm_sq ℝ)).exp
@[fun_prop] theorem GG_d (a A) : Differentiable ℝ (GG a A) := (GG_s a A (n := 1)).differentiable (by simp)
theorem pr_lap (μ a A x) : lap (pr μ a A) x = -2 * kin (am μ) a A x * pr μ a A x := by
  obtain ⟨s,hs,e⟩ := cas_hh μ
  --> s : ℝ;  hs : s ^ 2 = 1;  e : cas μ = hh s (1 - Complex.I) (am μ)
  unfold pr; rw [e]; generalize 1-Complex.I = c; generalize am μ = m
  --> c : ℂ;  m : ℕ  ⊢ lap (fun x => hh s c m x * GG a A x) x = -2 * kin m a A x * (hh s c m x * GG a A x)
  have g (k x) : pd (unit k) (GG a A) x = -2*a*(x k - cz A k) * GG a A x := by
    refine (pd_comp (f := fun y => ‖y - cz A‖^2) ((hasDerivAt_id' _).const_mul (-a)).exp ((differentiableAt_id.sub_const _).norm_sq ℝ)).trans ?_
    --> ⊢ rexp (-a * ‖x - cz A‖ ^ 2) * (-a * 1) * pd (unit k) (fun y => ‖y - cz A‖ ^ 2) x = …
    rw [pd_norm_sq, GG]; /-> ⊢ … * (2 * (x.ofLp k - (cz A).ofLp k)) = -2 * a * (x.ofLp k - (cz A).ofLp k) * rexp (-a * ‖x - cz A‖ ^ 2) -/ ring
  have d (k) : pd (unit k) (fun x => hh s c m x * GG a A x) = _ := funext fun x => (pd_mul (hh_d _ _ _ x) (GG_d _ _ x)).trans (by rw [g, hh_pd])
  --> d : ∀ (k : Fin 3), (pd (unit k) fun x => hh s c m x * GG a A x) = fun x => hh s (c * ↑m * (↑((unit k).ofLp 0) + ↑s * Complex.I * ↑((unit k).ofLp 1))) (m - 1) x * GG a A x + hh s c m x * (-2 * a * (x.ofLp k - (cz A).ofLp k) * GG a A x)
  have L : ∑ k, hh s (c * m * (unit k 0 + s * Complex.I * unit k 1) * (m-1:ℕ) * (unit k 0 + s * Complex.I * unit k 1)) (m-1-1) x = 0 := by
    simp only [hh, ← Complex.re_sum, ← sum_mul]
    --> ⊢ ((∑ i, c * ↑m * (↑((unit i).ofLp 0) + ↑s * Complex.I * ↑((unit i).ofLp 1)) * ↑(m - 1) * (↑((unit i).ofLp 0) + ↑s * Complex.I * ↑((unit i).ofLp 1))) * (↑(x.ofLp 0) + ↑s * Complex.I * ↑(x.ofLp 1)) ^ (m - 1 - 1)).re = 0
    have : (s:ℂ)^2 = 1 := by exact_mod_cast hs
    have i := Complex.I_sq
    --> i : Complex.I ^ 2 = -1
    rw [← Complex.zero_re]; congr 1; apply mul_eq_zero_of_left; simp [Fin.sum_univ_three, unit]; /-> ⊢ c * ↑m * ↑(m - 1) + c * ↑m * (↑s * Complex.I) * ↑(m - 1) * (↑s * Complex.I) = 0 -/ grind
  have E : ∑ k, (x k - cz A k) * hh s (c * m * (unit k 0 + s * Complex.I * unit k 1)) (m-1) x = m * hh s c m x := by
    simp only [hh, ← Complex.re_ofReal_mul, ← Complex.re_sum]; congr 1
    --> ⊢ ∑ i, ↑(x.ofLp i - (cz A).ofLp i) * (c * ↑m * (↑((unit i).ofLp 0) + ↑s * Complex.I * ↑((unit i).ofLp 1)) * (↑(x.ofLp 0) + ↑s * Complex.I * ↑(x.ofLp 1)) ^ (m - 1)) = ↑↑m * (c * (↑(x.ofLp 0) + ↑s * Complex.I * ↑(x.ofLp 1)) ^ m)
    cases m <;> simp [Fin.sum_univ_three, unit, cz]; /-> d : ∀ (k : Fin 3), (pd (unit k) fun x => hh s c (n✝ + 1) x * GG a A x) = fun x => hh s (c * ↑(n✝ + 1) * …) (n✝ + 1 - 1) x * GG a A x + hh s c (n✝ + 1) x * …;  L : ∑ k, hh s (c * ↑(n✝ + 1) * … * ↑(n✝ + 1 - 1) * …) (n✝ + 1 - 1 - 1) x = 0  ⊢ ↑(x.ofLp 0) * (c * (↑n✝ + 1) * … ^ n✝) + ↑(x.ofLp 1) * (c * (↑n✝ + 1) * (↑s * Complex.I) * … ^ n✝) = (↑n✝ + 1) * (c * (↑(x.ofLp 0) + ↑s * Complex.I * ↑(x.ofLp 1)) ^ (n✝ + 1)) -/ ring
  simp only [lap, d]
  --> ⊢ ∑ x_1, pd (unit x_1) (fun x => hh s (c * ↑m * (↑((unit x_1).ofLp 0) + ↑s * Complex.I * ↑((unit x_1).ofLp 1))) (m - 1) x * GG a A x + hh s c m x * (-2 * a * (x.ofLp x_1 - (cz A).ofLp x_1) * GG a A x)) x = …
  simp (disch := fun_prop) only [pd_add, pd_mul, pd_sub, pd_const, pd_coord, g, hh_pd, if_true]
  simp only [Fin.sum_univ_three, kin, EuclideanSpace.norm_sq_eq, norm_eq_abs, sq_abs, PiLp.sub_apply] at L E ⊢
  --> E : (x.ofLp 0 - (cz A).ofLp 0) * hh s (c * ↑m * (↑((unit 0).ofLp 0) + ↑s * Complex.I * ↑((unit 0).ofLp 1))) (m - 1) x + (x.ofLp 1 - (cz A).ofLp 1) * hh s (c * ↑m * (↑((unit 1).ofLp 0) + ↑s * Complex.I * ↑((unit 1).ofLp 1))) (m - 1) x + (x.ofLp 2 - (cz A).ofLp 2) * hh s (c * ↑m * (↑((unit 2).ofLp 0) + ↑s * Complex.I * ↑((unit 2).ofLp 1))) (m - 1) x = ↑m * hh s c m x
  --> ⊢ (long)
  linear_combination GG a A x * L - 4*a*GG a A x * E
def Ph (C t b Z : ℝ) (μ : ℕ) (a A : ℝ) (x : Space) := (‖x - cz C‖ * (t * kin (am μ) a A x + b) - Z) * pr μ a A x
theorem Ph_t {a} (h : 0 < a) (C t b Z μ A) : Trial (Ph C t b Z μ a A) := by have := pr_t h μ A; unfold Ph kin; /-> this : Trial (pr μ a A)  ⊢ Trial fun x => (‖x - cz C‖ * (t * (a * (2 * ↑(am μ) + 3) - 2 * a ^ 2 * ‖x - cz A‖ ^ 2) + b) - Z) * pr μ a A x -/ fun_prop
theorem Ph_1 (C μ a A) : Ph C 0 0 (-1) μ a A = pr μ a A := by ext x; /-> x : Space  ⊢ Ph C 0 0 (-1) μ a A x = pr μ a A x -/ simp [Ph]
def BB (C : ℝ) (f g : Space → ℝ) := ∫ x, ‖x - cz C‖⁻¹ * (f x * g x)
theorem BB_f (C) : IsForm Trial (BB C) := isForm_potential (by fun_prop)
theorem aen (C) : ∀ᵐ x : Space, ‖x - cz C‖ ≠ 0 := (Measure.ae_ne volume (cz C)).mono fun x h => by simpa [sub_eq_zero] using h
def TT := form₁ fun _ => 0
theorem Ph_B {a} (h : 0 < a) (C t b Z μ A) {u} (hu : Trial u) : BB C (Ph C t b Z μ a A) u = t * TT (pr μ a A) u + b * (∫ x, pr μ a A x * u x) - Z * BB C (pr μ a A) u := by
  have p := pr_t h μ A
  --> p : Trial (pr μ a A)
  have k : Tempered (kin (am μ) a A) := by unfold kin; /-> ⊢ Tempered fun x => a * (2 * ↑(am μ) + 3) - 2 * a ^ 2 * ‖x - cz A‖ ^ 2 -/ fun_prop
  rw [TT, green₁ (h := fun x => kin (am μ) a A x * pr μ a A x) [] (by fun_prop) p hu (by fun_prop) (fun x _ => by
    --> x : Space;  x✝ : x ∉ []  ⊢ ContDiffAt ℝ 2 (pr μ a A) x
    obtain ⟨s,_,e⟩ := cas_hh μ; unfold pr; rw [e]; exact ((hh_s _ _ _).mul (GG_s _ _)).contDiffAt) (fun x _ => by rw [pr_lap]; /-> x : Space;  x✝ : x ∉ []  ⊢ -(-2 * kin (am μ) a A x * pr μ a A x) / 2 + 0 * pr μ a A x = kin (am μ) a A x * pr μ a A x -/ ring)]
  --> ⊢ BB C (Ph C t b Z μ a A) u = ((t * ∫ (x : Space), kin (am μ) a A x * pr μ a A x * u x) + b * ∫ (x : Space), pr μ a A x * u x) - Z * BB C (pr μ a A) u
  simp only [BB, ← integral_const_mul]
  --> ⊢ ∫ (x : Space), ‖x - cz C‖⁻¹ * (Ph C t b Z μ a A x * u x) = ((∫ (a_1 : Space), t * (kin (am μ) a A a_1 * pr μ a A a_1 * u a_1)) + ∫ (a_1 : Space), b * (pr μ a A a_1 * u a_1)) - ∫ (a_1 : Space), Z * (‖a_1 - cz C‖⁻¹ * (pr μ a A a_1 * u a_1))
  rw [← integral_add (by fun_prop) (by fun_prop), ← integral_sub (by fun_prop) (by fun_prop)]
  --> ⊢ … = ∫ (a_1 : Space), … + b * (pr μ a A a_1 * u a_1) - …
  exact integral_congr_ae ((aen C).mono fun x hx => by simp only [Ph]; /-> x : Space;  hx : ‖x - cz C‖ ≠ 0  ⊢ ‖x - cz C‖⁻¹ * ((‖x - cz C‖ * (t * kin (am μ) a A x + b) - Z) * pr μ a A x * u x) = t * (kin (am μ) a A x * pr μ a A x * u x) + b * (pr μ a A x * u x) - Z * (‖x - cz C‖⁻¹ * (pr μ a A x * u x)) -/ field_simp)
def UU (m n j : ℕ) (p P : ℝ) := ∑ i ∈ range (n/2+1), ch (n/2) i * MO (m+i) (j+2*(n/2-i)) p P fun l => if n%2 = 0 then 2*π/p * SS (p*P^2) l else π/p*√(π/p)
theorem UU_eq {p} (h : 0 < p) (m n j P) : ∫ x, r2 x^m * (‖x‖⁻¹ * (‖x‖^n * x 2^j * GG p P x)) = UU m n j p P := by
  have := GG_t P h
  --> this : Trial (GG p P)
  have e (x : Space) : r2 x^m * (‖x‖⁻¹ * (‖x‖^n * x 2^j * GG p P x)) = ∑ i ∈ range (n/2+1), ch (n/2) i * (‖x‖⁻¹ * (‖x‖^(n%2) * (r2 x^(m+i) * x 2^(j+2*(n/2-i)) * GG p P x))) := by
    conv_lhs => rw [← Nat.div_add_mod n 2, pow_add, pow_mul, nsq, add_pow]
    --> ⊢ r2 x ^ m * (‖x‖⁻¹ * ((∑ m ∈ range (n / 2 + 1), r2 x ^ m * (x.ofLp 2 ^ 2) ^ (n / 2 - m) * ↑((n / 2).choose m)) * ‖x‖ ^ (n % 2) * x.ofLp 2 ^ j * GG p P x)) = …
    simp only [sum_mul, mul_sum]; /-> ⊢ ∑ i ∈ range (n / 2 + 1), r2 x ^ m * (‖x‖⁻¹ * (r2 x ^ i * (x.ofLp 2 ^ 2) ^ (n / 2 - i) * ↑((n / 2).choose i) * ‖x‖ ^ (n % 2) * x.ofLp 2 ^ j * GG p P x)) = ∑ x_1 ∈ range (n / 2 + 1), ch (n / 2) x_1 * (‖x‖⁻¹ * (‖x‖ ^ (n % 2) * (r2 x ^ (m + x_1) * x.ofLp 2 ^ (j + 2 * (n / 2 - x_1)) * GG p P x))) -/ exact sum_congr rfl fun i _ => by unfold ch; /-> i : ℕ;  x✝ : i ∈ range (n / 2 + 1)  ⊢ … = ↑((n / 2).choose i) * (‖x‖⁻¹ * (‖x‖ ^ (n % 2) * (r2 x ^ (m + i) * x.ofLp 2 ^ (j + 2 * (n / 2 - i)) * GG p P x))) -/ ring
  simp only [e]; rw [integral_finsetSum _ fun i _ => (winv.mul_rapid (by fun_prop)).integrable.const_mul _]
  --> ⊢ ∑ i ∈ range (n / 2 + 1), ∫ (a : Space), ch (n / 2) i * (‖a‖⁻¹ * (‖a‖ ^ (n % 2) * (r2 a ^ (m + i) * a.ofLp 2 ^ (j + 2 * (n / 2 - i)) * GG p P a))) = UU m n j p P
  refine sum_congr rfl fun i _ => ?_
  --> i : ℕ;  x✝ : i ∈ range (n / 2 + 1)
  --> ⊢ … = ch (n / 2) i * MO (m + i) (j + 2 * (n / 2 - i)) p P fun l => if n % 2 = 0 then 2 * π / p * SS (p * P ^ 2) l else π / p * √(π / p)
  rw [integral_const_mul]; congr 1
  --> ⊢ ∫ (a : Space), ‖a‖⁻¹ * … = …
  rcases Nat.mod_two_eq_zero_or_one n with k|k
  --> k : n % 2 = 0
  · simp [k, coul h]
  --> k : n % 2 = 1
  · simp only [k, one_ne_zero, if_false, ← plain h]
    --> ⊢ ∫ (a : Space), ‖a‖⁻¹ * (‖a‖ ^ 1 * …) = ∫ (x : Space), r2 x ^ (m + i) * x.ofLp 2 ^ (j + 2 * (n / 2 - i)) * GG p P x
    exact integral_congr_ae ((Measure.ae_ne volume 0).mono fun x hx => by simp [hx])
theorem ob_eq {a b} (ha : 0 < a) (hb : 0 < b) (C t be Z t2 be2 Z2 μ ν A B) : BB C (Ph C t be Z μ a A) (Ph C t2 be2 Z2 ν b B) =
    if μ = ν then ob (am μ) a (A-C) b (B-C) t be Z t2 be2 Z2 else 0 := by
  have s := add_pos ha hb
  --> s : 0 < a + b
  have e (t b Z μ a A x) : Ph C t b Z μ a A (x + cz C) = cas μ x * GG a (A-C) x * ∑ e ∈ range 4, fc e (am μ) a (A-C) t b Z * (‖x‖^fn e * x 2^(e/3)) := by
    have c : cas μ (x+cz C) = cas μ x := by simp [cas, ang, mo, ww, cz]
    have d : x + cz C - cz A = x - cz (A-C) := by ext i; fin_cases i <;> simp [cz]; /-> ⊢ x.ofLp 2 + C - A = x.ofLp 2 - (A - C) -/ ring
    have f : r2 x = ‖x‖^2 - x 2^2 := by rw [nsq]; /-> ⊢ r2 x = r2 x + x.ofLp 2 ^ 2 - x.ofLp 2 ^ 2 -/ ring
    simp only [Ph, pr, GG, kin, c, d, add_sub_cancel_right]; generalize Real.exp _ = E
    --> E : ℝ
    --> ⊢ (‖x‖ * (t * (a * (2 * ↑(am μ) + 3) - 2 * a ^ 2 * ‖x - cz (A - C)‖ ^ 2) + b) - Z) * (cas μ x * E) = cas μ x * E * ∑ x_1 ∈ range 4, fc x_1 (am μ) a (A - C) t b Z * (‖x‖ ^ fn x_1 * x.ofLp 2 ^ (x_1 / 3))
    simp [sum_range_succ, fc, fn, nsq', f]; /-> ⊢ (‖x‖ * (t * (a * (2 * ↑(am μ) + 3) - 2 * a ^ 2 * (‖x‖ ^ 2 - x.ofLp 2 ^ 2 + (x.ofLp 2 - (A - C)) ^ 2)) + b) - Z) * (cas μ x * E) = cas μ x * E * (-Z + (t * (a * (2 * ↑(am μ) + 3) - 2 * a ^ 2 * (A - C) ^ 2) + b) * ‖x‖ + -(2 * t * a ^ 2 * ‖x‖ ^ 3) + 4 * t * a ^ 2 * (A - C) * (‖x‖ * x.ofLp 2)) -/ ring
  rw [BB, ← integral_add_right_eq_self _ (cz C)]; simp only [e, add_sub_cancel_right]
  --> ⊢ ∫ (x : Space), ‖x‖⁻¹ * ((cas μ x * GG a (A - C) x * ∑ x_1 ∈ range 4, fc x_1 (am μ) a (A - C) t be Z * (‖x‖ ^ fn x_1 * x.ofLp 2 ^ (x_1 / 3))) * (cas ν x * GG b (B - C) x * ∑ x_1 ∈ range 4, fc x_1 (am ν) b (B - C) t2 be2 Z2 * (‖x‖ ^ fn x_1 * x.ofLp 2 ^ (x_1 / 3)))) ∂volume = …
  generalize A-C = A; generalize B-C = B
  --> ⊢ ∫ (x : Space), ‖x‖⁻¹ * ((cas μ x * GG a A x * ∑ x_1 ∈ range 4, fc x_1 (am μ) a A t be Z * …) * (cas ν x * GG b B x * ∑ x_1 ∈ range 4, fc x_1 (am ν) b B t2 be2 Z2 * …)) ∂volume = if μ = ν then ob (am μ) a A b B t be Z t2 be2 Z2 else 0
  let F (n j : ℕ) (x : Space) := ‖x‖⁻¹ * (‖x‖^n * x 2^j * GG (a+b) ((a*A+b*B)/(a+b)) x)
  have G := GG_t ((a*A+b*B)/(a+b)) s
  --> G : Trial (GG (a + b) ((a * A + b * B) / (a + b)))
  have D (n j) : Decays (F n j) := winv.mul_rapid (by fun_prop)
  have X (n j) : Ax (F n j) := fun x y h k => by have : ‖x‖ = ‖y‖ := ax_n x y h k; /-> n j : ℕ;  x y : Space;  h : r2 x = r2 y;  k : x.ofLp 2 = y.ofLp 2  ⊢ F n j x = F n j y -/ simp only [F, this, k, ax_G _ _ x y h k]
  trans ∫ x, ∑ e ∈ range 4 ×ˢ range 4, Real.exp (-(a*b/(a+b))*(A-B)^2) * (fc e.1 (am μ) a A t be Z * fc e.2 (am ν) b B t2 be2 Z2 * (cas μ x * cas ν x * F (fn e.1+fn e.2) (e.1/3+e.2/3) x))
  --> ⊢ … = ∫ (x : Space), ∑ e ∈ range 4 ×ˢ range 4, rexp (-(a * b / (a + b)) * (A - B) ^ 2) * (fc e.1 (am μ) a A t be Z * fc e.2 (am ν) b B t2 be2 Z2 * (cas μ x * cas ν x * F (fn e.1 + fn e.2) (e.1 / 3 + e.2 / 3) x))
  · congr 1; ext x; rw [mul_mul_mul_comm, mul_mul_mul_comm (cas μ x), GG_mul s, sum_mul_sum, sum_product]; simp only [mul_sum]
    --> x : Space  ⊢ (long)
    exact sum_congr rfl fun _ _ => sum_congr rfl fun _ _ => by simp only [F]; /-> x✝² : x✝³ ∈ range 4;  x✝ : x✝¹ ∈ range 4  ⊢ (long) -/ ring
  --> ⊢ ∫ (x : Space), ∑ e ∈ range 4 ×ˢ range 4, rexp (-(a * b / (a + b)) * (A - B) ^ 2) * (fc e.1 (am μ) a A t be Z * fc e.2 (am ν) b B t2 be2 Z2 * (cas μ x * cas ν x * F (fn e.1 + fn e.2) (e.1 / 3 + e.2 / 3) x)) = …
  rw [integral_finsetSum _ fun e _ => ((((D _ _).slow_mul ((cas_t μ).mul (cas_t ν)).slow).integrable).const_mul _).const_mul _]
  --> ⊢ ∑ i ∈ range 4 ×ˢ range 4, ∫ (a_1 : Space), … * (fc i.1 (am μ) a A t be Z * fc i.2 (am ν) b B t2 be2 Z2 * (cas μ a_1 * cas ν a_1 * F (fn i.1 + fn i.2) (i.1 / 3 + i.2 / 3) a_1)) = …
  simp only [integral_const_mul, cas_int (X _ _) (D _ _)]
  --> ⊢ ∑ x ∈ range 4 ×ˢ range 4, … * (fc x.1 (am μ) a A t be Z * fc x.2 (am ν) b B t2 be2 Z2 * if μ = ν then ∫ (x_1 : Space), r2 x_1 ^ am μ * F (fn x.1 + fn x.2) (x.1 / 3 + x.2 / 3) x_1 else 0) = …
  split_ifs with h
  swap; /-> h : ¬μ = ν  ⊢ ∑ x ∈ range 4 ×ˢ range 4, … * (… * 0) = 0 -/ simp
  --> h : μ = ν  ⊢ ∑ x ∈ range 4 ×ˢ range 4, … * (… * …) = ob (am μ) a A b B t be Z t2 be2 Z2
  subst h; rw [← mul_sum, sum_product]; simp only [F, UU_eq s, ob]; congr 1
  refine sum_congr rfl fun e he => sum_congr rfl fun f hf => congrArg _ <| sum_congr rfl fun i hi => congrArg _ <| congrArg _ <| sum_congr rfl fun j hj => ?_
  --> e : ℕ;  he : e ∈ range 4;  f : ℕ;  hf : f ∈ range 4;  i : ℕ;  hi : i ∈ range ((fn e + fn f) / 2 + 1)
  --> j : ℕ;  hj : j ∈ range (e / 3 + f / 3 + 2 * ((fn e + fn f) / 2 - i) + 1)  ⊢ (long)
  have l (e) : fn e ≤ 3 := by unfold fn; /-> ⊢ (if e = 0 then 0 else if e = 2 then 3 else 1) ≤ 3 -/ grind
  rw [SS_down (by have := l e; have := l f; simp only [mem_range] at *; omega)]
  by_cases h : gm j = 0 <;> simp [h]

section
variable {α β : Type} {Q : (Space → ℝ) → (Space → ℝ) → ℝ}
def lc (s : Finset α) (c : α → ℝ) (f : α → Space → ℝ) : Space → ℝ := fun x => ∑ i ∈ s, c i * f i x
theorem lc_t {s : Finset α} {c f} (h : ∀ i, Trial (f i)) : Trial (lc s c f) := by unfold lc; /-> ⊢ Trial fun x => ∑ i ∈ s, c i * f i x -/ fun_prop
theorem lc_e (s : Finset α) (c f) : lc s c f = ∑ i ∈ s, c i • f i := by ext x; /-> x : Space  ⊢ lc s c f x = (∑ i ∈ s, c i • f i) x -/ simp [lc]
theorem lc_r (h : IsForm Trial Q) {s : Finset α} {c f u} (hf : ∀ i, Trial (f i)) (hu : Trial u) : Q u (lc s c f) = ∑ i ∈ s, c i * Q u (f i) := by
  classical
  induction s using Finset.induction with
  --> ⊢ Q u (lc ∅ c f) = ∑ i ∈ ∅, c i * Q u (f i)
  | empty => have := h.linear u hu 1 0 0 h.zero h.zero; /-> this : Q u (1 • 0 + 0) = 1 * Q u 0 + Q u 0 -/ simpa [lc_e] using this
  --> a : α;  n : a ∉ s;  ih : Q u (lc s c f) = ∑ i ∈ s, c i * Q u (f i)
  --> ⊢ Q u (lc (insert a s) c f) = ∑ i ∈ insert a s, c i * Q u (f i)
  | insert a s n ih => rw [lc_e, sum_insert n, ← lc_e, h.linear u hu _ _ _ (hf a) (lc_t hf), ih, sum_insert n]
theorem lc_l (h : IsForm Trial Q) {s : Finset α} {c f u} (hf : ∀ i, Trial (f i)) (hu : Trial u) : Q (lc s c f) u = ∑ i ∈ s, c i * Q (f i) u := by
  rw [h.symm _ _ (lc_t hf) hu, lc_r h hf hu]; /-> ⊢ ∑ i ∈ s, c i * Q u (f i) = ∑ i ∈ s, c i * Q (f i) u -/ simp only [h.symm _ _ hu (hf _)]
theorem lc_b (h : IsForm Trial Q) {s : Finset α} {t : Finset β} {c d f g} (hf : ∀ i, Trial (f i)) (hg : ∀ i, Trial (g i)) : Q (lc s c f) (lc t d g) = ∑ i ∈ s, c i * ∑ j ∈ t, d j * Q (f i) (g j) := by
  rw [lc_l h hf (lc_t hg)]; /-> ⊢ ∑ i ∈ s, c i * Q (f i) (lc t d g) = ∑ i ∈ s, c i * ∑ j ∈ t, d j * Q (f i) (g j) -/ simp only [lc_r h hg (hf _)]
theorem f_sq (h : IsForm Trial Q) {f g} (hf : Trial f) (hg : Trial g) (t : ℝ) : Q (t • f + g) (t • f + g) = t^2 * Q f f + 2*t*Q f g + Q g g := …  -- left out, as it's much like another proof
theorem goer {k} (h : IsForm Trial Q) (ix : IndexLE Trial (fun f => Q f f) k) (s t : Finset α) [DecidableEq α] (ts : t ⊆ s) (hk : k ≤ t.card)
    {χ : α → Space → ℝ} (hχ : ∀ i, Trial (χ i)) (R : (α → ℝ) → ℝ) (R0 : ∀ c, 0 ≤ R c)
    (G : ∀ c, Q (lc s c χ) (lc s c χ) + R c ≤ ∑ i ∈ s, (if i ∈ t then -1 else 1) * c i^2)
    {u} (hu : Trial u) (y : α → ℝ) (V : ℝ) (hV : ∀ c, 2 * (∑ i ∈ s, c i * y i - Q (lc s c χ) u) - R c ≤ V) :
    ∑ i ∈ s, (if i ∈ t then -1 else 1) * y i^2 ≤ Q u u + V := by
  obtain ⟨l,hl⟩ := ix
  --> l : (Space → ℝ) →ₗ[ℝ] Fin k → ℝ;  hl : ∀ (f : Space → ℝ), Trial f → l f = 0 → 0 ≤ (fun f => Q f f) f
  let E (d : t → ℝ) (i : α) : ℝ := if h : i ∈ t then d ⟨i,h⟩ else 0
  let L := l ∘ₗ Fintype.linearCombination ℝ fun i : t => χ i
  have hL (d) : L d = l (lc s (E d) χ) := by
    rw [lc_e, ← sum_subset ts (by intro i _ h; simp [E,h]), ← sum_coe_sort]; /-> ⊢ L d = l (∑ i, E d ↑i • χ ↑i) -/ simp [L, E, Fintype.linearCombination_apply]
  have inj : Function.Injective L := (injective_iff_map_eq_zero L).2 fun d hd => by
    --> d : ↥t → ℝ;  hd : L d = 0  ⊢ d = 0
    have a := (add_nonneg (hl _ (lc_t hχ) (hL d ▸ hd)) (R0 _)).trans (G (E d))
    --> a : 0 ≤ ∑ i ∈ s, (if i ∈ t then -1 else 1) * E d i ^ 2
    rw [← sum_subset ts (by intro i _ h; simp [E,h]), ← sum_coe_sort] at a
    --> a : 0 ≤ ∑ i, (if ↑i ∈ t then -1 else 1) * E d ↑i ^ 2
    have b : ∑ i, d i^2 ≤ 0 := by simpa [E] using a
    ext i; /-> i : ↥t  ⊢ d i = 0 i -/ simpa using (single_le_sum (fun i _ => sq_nonneg (d i)) (mem_univ i)).trans b
  obtain ⟨d,hd⟩ := (LinearMap.injective_iff_surjective_of_finrank_eq_finrank (le_antisymm (LinearMap.finrank_le_finrank_of_injective inj) (by simpa using hk))).1 inj (l u - l (lc s y χ))
  --> d : ↥t → ℝ;  hd : L d = l u - l (lc s y χ)
  let c := fun i => E d i + y i
  have e : lc s c χ = lc s (E d) χ + lc s y χ := by simp only [lc_e, c, add_smul, sum_add_distrib]
  have a := hl ((-1:ℝ) • lc s c χ + u) (h.closed _ _ _ (lc_t hχ) hu) (by simp [e, ← hL, hd]; /-> ⊢ l (lc s y χ) - l u + -l (lc s y χ) + l u = 0 -/ abel)
  --> a : 0 ≤ (fun f => Q f f) (-1 • lc s c χ + u)
  simp only [f_sq h (lc_t hχ) hu] at a
  --> a : 0 ≤ (-1) ^ 2 * Q (lc s c χ) (lc s c χ) + 2 * -1 * Q (lc s c χ) u + Q u u
  have b : ∑ i ∈ s, (if i ∈ t then -1 else 1) * y i^2 + ∑ i ∈ s, (if i ∈ t then -1 else 1) * c i^2 ≤ 2 * ∑ i ∈ s, c i * y i := by
    rw [← sum_add_distrib, mul_sum]; refine sum_le_sum fun i _ => ?_
    --> i : α;  x✝ : i ∈ s
    --> ⊢ (if i ∈ t then -1 else 1) * y i ^ 2 + (if i ∈ t then -1 else 1) * c i ^ 2 ≤ 2 * (c i * y i)
    split_ifs with m
    --> m : i ∈ t  ⊢ -1 * y i ^ 2 + -1 * c i ^ 2 ≤ 2 * (c i * y i)
    · nlinarith [sq_nonneg (c i + y i)]
    --> m : i ∉ t  ⊢ 1 * y i ^ 2 + 1 * c i ^ 2 ≤ 2 * (c i * y i)
    · simp [c,E,m]; /-> ⊢ y i ^ 2 + y i ^ 2 ≤ 2 * (y i * y i) -/ nlinarith
  linarith [G c, hV c]
end
def OO (f g : Space → ℝ) := ∫ x, f x * g x
theorem OO_f : IsForm Trial OO := by have := isForm_potential (W := fun _ : Space => 1) (by fun_prop); simp only [one_mul] at this; exact this
theorem TT_f : IsForm Trial TT := (isL2Form_form₁ (by fun_prop)).toIsForm
def QQ (C t b Z : ℝ) (f g : Space → ℝ) := t * TT f g + b * OO f g - Z * BB C f g
theorem QQ_f (C t b Z) : IsForm Trial (QQ C t b Z) := ((TT_f.mul t).add (OO_f.mul b)).sub ((BB_f C).mul Z)
theorem form_T {v f g} (hv : Weight v) (hf : Trial f) (hg : Trial g) : form₁ v f g = TT f g + ∫ x, v x * (f x * g x) := by
  rw [TT, form₁_eq hv hf hg, form₁_eq (by fun_prop) hf hg]; simp
theorem QQ_ix (C) {t κ : ℝ} (ht : 0 < t) (hκ : 0 < κ) (n : ℕ) : IndexLE Trial (fun f => QQ C t (t*κ^2/2) (t*κ*(n+1)) f f) (∑ l ∈ range n, (2*l+1)*(n-l)) := by
  have w : Weight fun x : Space => -(κ*(n+1))/‖x - cz C‖ := by fun_prop
  refine IndexLE.mono (fewBelow_trial (ρ := -(κ^2/2)) w ((isL2Form_form₁ w).test.fewBelow (hydrogenShells n) (fun q x => sturmian κ q (x - cz C) / ‖x - cz C‖) ?_ ?_ ?_)) fun f hf => ⟨hf, fun h => ?_⟩
  --> ⊢ ∀ a ∈ hydrogenShells n, MemLp (fun x => sturmian κ a (x - cz C) / ‖x - cz C‖) 2 volume
  · intro q hq; have := trial_sturmian hκ hq; /-> q : ℕ × ℤ × ℕ;  hq : q ∈ hydrogenShells n;  this : Trial (sturmian κ q)  ⊢ MemLp (fun x => sturmian κ q (x - cz C) / ‖x - cz C‖) 2 volume -/ exact Decays₂.memLp (by fun_prop)
  --> ⊢ #(hydrogenShells n) ≤ ∑ l ∈ range n, (2 * l + 1) * (n - l)
  · have := sum_hydrogenShells n fun _ => 1
    --> this : ∑ q ∈ hydrogenShells n, 1 = ∑ l ∈ range n, ∑ k ∈ range (2 * l + 1), ∑ j ∈ range (n - l), 1
    simp only [sum_const, card_range, nsmul_eq_mul, mul_one] at this
    --> this : ↑(#(hydrogenShells n)) = ∑ x ∈ range n, ↑(2 * x + 1) * ↑(n - x)
    exact_mod_cast this.le
  --> ⊢ ∀ (f : Space → ℝ), Test f → (∀ a ∈ hydrogenShells n, ∫ (x : Space), sturmian κ a (x - cz C) / ‖x - cz C‖ * f x = 0) → -(κ ^ 2 / 2) * ∫ (x : Space), f x ^ 2 ≤ form₁ (fun x => -(κ * (↑n + 1)) / ‖x - cz C‖) f f
  · intro f hf h
    --> f : Space → ℝ;  hf : Test f
    --> h : ∀ a ∈ hydrogenShells n, ∫ (x : Space), sturmian κ a (x - cz C) / ‖x - cz C‖ * f x = 0
    have := sturmian_shells hκ (cz C) n hf
    --> this : (-(κ ^ 2 / 2) * ∫ (x : Space), f x ^ 2) - ∑ q ∈ hydrogenShells n, κ * (↑n - ↑q.1 - ↑q.2.2) * (∫ (x : Space), sturmian κ q (x - cz C) / ‖x - cz C‖ * f x) ^ 2 ≤ form₁ (fun x => -(κ * (↑n + 1)) / ‖x - cz C‖) f f
    rwa [sum_eq_zero fun q hq => by simp [h q hq], sub_zero] at this
  --> f : Space → ℝ;  hf : Trial f
  --> h : 0 ≤ form₁ (fun x => -(κ * (↑n + 1)) / ‖x - cz C‖) f f - -(κ ^ 2 / 2) * ∫ (x : Space), f x ^ 2
  --> ⊢ 0 ≤ QQ C t (t * κ ^ 2 / 2) (t * κ * (↑n + 1)) f f
  · rw [form_T w hf hf] at h; simp only [div_eq_mul_inv _ ‖_‖, mul_assoc, integral_const_mul, sq] at h
    --> h : 0 ≤ (TT f f + -(κ * (↑n + 1)) * ∫ (a : Space), ‖a - cz C‖⁻¹ * (f a * f a)) - -(κ * κ / 2) * ∫ (x : Space), f x * f x
    simp only [QQ, OO, BB]; /-> ⊢ 0 ≤ (t * TT f f + t * κ ^ 2 / 2 * ∫ (x : Space), f x * f x) - t * κ * (↑n + 1) * ∫ (x : Space), ‖x - cz C‖⁻¹ * (f x * f x) -/ nlinarith [mul_nonneg ht.le h]
section
variable (a A : ℕ → ℕ → ℝ) (ha : ∀ m j, 0 < a m j) (nb : ℕ → ℕ)
def PP (C t b Z : ℝ) (μ : ℕ) (c : ℕ → ℝ) := lc (range (nb (am μ))) c fun j => Ph C t b Z μ (a (am μ) j) (A (am μ) j)
def bo (μ : ℕ) (c : ℕ → ℝ) := lc (range (nb (am μ))) c fun j => pr μ (a (am μ) j) (A (am μ) j)
def BI (C t b Z t2 b2 Z2 : ℝ) (m : ℕ) (c d : ℕ → ℝ) := ∑ i ∈ range (nb m), c i * ∑ j ∈ range (nb m), d j * ob m (a m i) (A m i - C) (a m j) (A m j - C) t b Z t2 b2 Z2
theorem PP_1 (C μ c) : PP a A nb C 0 0 (-1) μ c = bo a A nb μ c := by simp only [PP, Ph_1, bo]
variable {a A nb}
include ha
theorem PP_t {C t b Z μ c} : Trial (PP a A nb C t b Z μ c) := lc_t fun _ => Ph_t (ha _ _) ..
theorem bo_t {μ c} : Trial (bo a A nb μ c) := lc_t fun _ => pr_t (ha _ _) ..
theorem PP_B {C t b Z μ c u} (hu : Trial u) : BB C (PP a A nb C t b Z μ c) u = QQ C t b Z (bo a A nb μ c) u := by
  rw [PP, bo, lc_l (BB_f C) (fun _ => Ph_t (ha _ _) ..) hu, lc_l (QQ_f ..) (fun _ => pr_t (ha _ _) ..) hu]
  --> ⊢ ∑ i ∈ range (nb (am μ)), c i * BB C (Ph C t b Z μ (a (am μ) i) (A (am μ) i)) u = ∑ i ∈ range (nb (am μ)), c i * QQ C t b Z (pr μ (a (am μ) i) (A (am μ) i)) u
  simp only [Ph_B (ha _ _) _ _ _ _ _ _ hu, QQ, OO]
theorem PP_PP {C t b Z t2 b2 Z2 μ ν c d} : BB C (PP a A nb C t b Z μ c) (PP a A nb C t2 b2 Z2 ν d) = if μ = ν then BI a A nb C t b Z t2 b2 Z2 (am μ) c d else 0 := by
  rw [PP, PP, lc_b (BB_f C) (fun _ => Ph_t (ha _ _) ..) (fun _ => Ph_t (ha _ _) ..)]
  --> ⊢ ∑ i ∈ range (nb (am μ)), c i * ∑ j ∈ range (nb (am ν)), d j * BB C (Ph C t b Z μ (a (am μ) i) (A (am μ) i)) (Ph C t2 b2 Z2 ν (a (am ν) j) (A (am ν) j)) = …
  simp only [ob_eq (ha _ _) (ha _ _)]; /-> ⊢ (∑ x ∈ range (nb (am μ)), c x * ∑ x_1 ∈ range (nb (am ν)), d x_1 * if μ = ν then ob (am μ) (a (am μ) x) (A (am μ) x - C) (a (am ν) x_1) (A (am ν) x_1 - C) t b Z t2 b2 Z2 else 0) = … -/ split_ifs with h <;> simp [h, BI]
theorem QQ_bo {C t b Z μ ν c d} : QQ C t b Z (bo a A nb μ c) (bo a A nb ν d) = if μ = ν then BI a A nb C t b Z 0 0 (-1) (am μ) c d else 0 := by
  rw [← PP_B ha (bo_t ha), ← PP_1 a A nb C, PP_PP ha]
theorem centre (C t κ Z b Zp : ℝ) (n : ℕ) (ht : 0 < t) (hκ : 0 < κ) (hb : b = t*κ^2/2) (hZ : Zp = t*κ*(n+1)) (hd : Z < Zp)
    (ng : ℕ → ℕ) (X F : ℕ → ℕ → ℕ → ℝ) (hn : ∀ m < 7, ng m ≤ nb m) (cnt : ∑ l ∈ range n, (2*l+1)*(n-l) ≤ ∑ μ ∈ range 13, ng (am μ))
    (H : ∀ m < 7, psd (nb m) fun i j => (if i = j then (if i < ng m then -1 else 1) else 0) - (BI a A nb C t b Zp t b Z m (X m i) (X m j) - 2 * BI a A nb C t b Zp 0 1 0 m (X m i) (F m j) + BI a A nb C 0 1 0 0 1 0 m (F m i) (F m j)) / (Zp-Z))
    {u} (hu : Trial u) : ∑ μ ∈ range 13, ∑ i ∈ range (nb (am μ)), (if i < ng (am μ) then -1 else 1) * OO (bo a A nb μ (F (am μ) i)) u ^ 2 ≤ QQ C t b Z u u := by
  have d := sub_pos.2 hd
  --> d : 0 < Zp - Z
  have m7 {μ} (h : μ ∈ range 13) : am μ < 7 := by unfold am; /-> ⊢ μ - 6 + (6 - μ) < 7 -/ grind
  let s := (range 13).sigma fun μ => range (nb (am μ))
  let T := (range 13).sigma fun μ => range (ng (am μ))
  let P (t b Z) (X : ℕ → ℕ → ℕ → ℝ) (c) := lc s c fun i => PP a A nb C t b Z i.1 (X (am i.1) i.2)
  have Pt (t b Z X c) : Trial (P t b Z X c) := lc_t fun _ => PP_t ha
  let B (X : ℕ → ℕ → ℕ → ℝ) (c) := lc s c fun i => bo a A nb i.1 (X (am i.1) i.2)
  have Bt (X c) : Trial (B X c) := lc_t fun _ => bo_t ha
  have PB (t b Z X c) {u} (hu : Trial u) : BB C (P t b Z X c) u = QQ C t b Z (B X c) u := by
    simp only [P, B, lc_l (BB_f C) (fun _ => PP_t ha) hu, lc_l (QQ_f ..) (fun _ => bo_t ha) hu, PP_B ha hu]
  have PQ (t b Z t2 b2 Z2 X F c) : BB C (P t b Z X c) (P t2 b2 Z2 F c) = ∑ μ ∈ range 13, quad (nb (am μ)) (fun i j => BI a A nb C t b Z t2 b2 Z2 (am μ) (X (am μ) i) (F (am μ) j)) fun i => c ⟨μ,i⟩ := by
    simp only [P]; rw [lc_b (BB_f C) (fun _ => PP_t ha) (fun _ => PP_t ha)]; simp only [PP_PP ha, s, sum_sigma]
    --> ⊢ (∑ x ∈ range 13, ∑ x_1 ∈ range (nb (am x)), c ⟨x, x_1⟩ * ∑ x_2 ∈ range 13, ∑ x_3 ∈ range (nb (am x_2)), c ⟨x_2, x_3⟩ * if x = x_2 then BI a A nb C t b Z t2 b2 Z2 (am x) (X (am x) x_1) (F (am x_2) x_3) else 0) = …
    refine sum_congr rfl fun μ h => sum_congr rfl fun i _ => ?_
    --> μ : ℕ;  h : μ ∈ range 13;  i : ℕ;  x✝ : i ∈ range (nb (am μ))
    --> ⊢ (c ⟨μ, i⟩ * ∑ x ∈ range 13, ∑ x_1 ∈ range (nb (am x)), c ⟨x, x_1⟩ * if μ = x then BI a A nb C t b Z t2 b2 Z2 (am μ) (X (am μ) i) (F (am x) x_1) else 0) = ∑ j ∈ range (nb (am μ)), (fun i => c ⟨μ, i⟩) i * … i j * (fun i => c ⟨μ, i⟩) j
    rw [sum_eq_single_of_mem μ h (by intro ν _ n; simp [n.symm]), mul_sum]; /-> ⊢ ∑ i_1 ∈ range (nb (am μ)), c ⟨μ, i⟩ * (c ⟨μ, i_1⟩ * if μ = μ then BI a A nb C t b Z t2 b2 Z2 (am μ) (X (am μ) i) (F (am μ) i_1) else 0) = … -/ exact sum_congr rfl fun j _ => by simp; /-> j : ℕ;  x✝ : j ∈ range (nb (am μ))  ⊢ c ⟨μ, i⟩ * (c ⟨μ, j⟩ * …) = c ⟨μ, i⟩ * BI a A nb C t b Z t2 b2 Z2 (am μ) (X (am μ) i) (F (am μ) j) * c ⟨μ, j⟩ -/ ring
  let ρ (c) := (-1:ℝ) • P t b Zp X c + P 0 1 0 F c
  have ρt (c) : Trial (ρ c) := (BB_f C).closed _ _ _ (Pt ..) (Pt ..)
  have B0 (f) : 0 ≤ BB C f f := integral_nonneg fun x => mul_nonneg (by positivity) (mul_self_nonneg _)
  have sg (y : (Σ _ : ℕ, ℕ) → ℝ) : ∑ i ∈ s, (if i ∈ T then -1 else 1) * y i^2 = ∑ μ ∈ range 13, ∑ i ∈ range (nb (am μ)), (if i < ng (am μ) then -1 else 1) * y ⟨μ,i⟩^2 := by
    rw [sum_sigma]; refine sum_congr rfl fun μ h => ?_; /-> μ : ℕ;  h : μ ∈ range 13  ⊢ ∑ s ∈ range (nb (am μ)), (if ⟨μ, s⟩ ∈ T then -1 else 1) * y ⟨μ, s⟩ ^ 2 = … -/ simp [T, mem_range.1 h]
  have := goer (QQ_f C t b Zp) (by rw [hb,hZ]; exact QQ_ix C ht hκ n) s T (by intro i; simp only [T,s,mem_sigma]; exact fun h => ⟨h.1, range_mono (hn _ (m7 h.1)) h.2⟩) (by simpa [T] using cnt)
    (χ := fun i => bo a A nb i.1 (X (am i.1) i.2)) (fun _ => bo_t ha) (fun c => BB C (ρ c) (ρ c)/(Zp-Z)) (fun c => div_nonneg (B0 _) d.le) (fun c => ?_) hu (fun i => OO (bo a A nb i.1 (F (am i.1) i.2)) u) ((Zp-Z)*BB C u u) (fun c => ?_)
  --> this : ∑ i ∈ s, (if i ∈ T then -1 else 1) * OO (bo a A nb i.fst (F (am i.fst) i.snd)) u ^ 2 ≤ QQ C t b Zp u u + (Zp - Z) * BB C u u
  · rw [sg] at this; simp only [QQ] at this ⊢; /-> this : ∑ x ∈ range 13, ∑ x_1 ∈ range (nb (am x)), (if x_1 < ng (am x) then -1 else 1) * OO (bo a A nb x (F (am x) x_1)) u ^ 2 ≤ t * TT u u + b * OO u u - Zp * BB C u u + (Zp - Z) * BB C u u  ⊢ … ≤ t * TT u u + b * OO u u - Z * BB C u u -/ linarith
  --> c : (_ : ℕ) × ℕ → ℝ
  --> ⊢ QQ C t b Zp (lc s c fun i => bo a A nb i.fst (X (am i.fst) i.snd)) (lc s c fun i => bo a A nb i.fst (X (am i.fst) i.snd)) + BB C (ρ c) (ρ c) / (Zp - Z) ≤ ∑ i ∈ s, (if i ∈ T then -1 else 1) * c i ^ 2
  · have k := sum_le_sum fun μ (h : μ ∈ range 13) => quad_le (H _ (m7 h)) fun i => c ⟨μ,i⟩
    --> k : (∑ i ∈ range 13, quad (nb (am i)) (fun i_1 j => (BI a A nb C t b Zp t b Z (am i) (X (am i) i_1) (X (am i) j) - 2 * BI a A nb C t b Zp 0 1 0 (am i) (X (am i) i_1) (F (am i) j) + BI a A nb C 0 1 0 0 1 0 (am i) (F (am i) i_1) (F (am i) j)) / (Zp - Z)) fun i_1 => c ⟨i, i_1⟩) ≤ ∑ i ∈ range 13, quad (nb (am i)) (fun i_1 j => if i_1 = j then if i_1 < ng (am i) then -1 else 1 else 0) fun i_1 => c ⟨i, i_1⟩
    simp only [div_eq_inv_mul, quad_mul, quad_add, quad_sub, quad_diagonal, ← mul_sum, sum_add_distrib, sum_sub_distrib, ← PQ] at k
    --> k : (Zp - Z)⁻¹ * (BB C (P t b Zp X c) (P t b Z X c) - 2 * BB C (P t b Zp X c) (P 0 1 0 F c) + BB C (P 0 1 0 F c) (P 0 1 0 F c)) ≤ ∑ x ∈ range 13, ∑ i ∈ range (nb (am x)), (if i < ng (am x) then -1 else 1) * c ⟨x, i⟩ ^ 2
    rw [sg]; refine le_trans (le_of_eq ?_) k
    --> ⊢ … = (Zp - Z)⁻¹ * (BB C (P t b Zp X c) (P t b Z X c) - 2 * BB C (P t b Zp X c) (P 0 1 0 F c) + BB C (P 0 1 0 F c) (P 0 1 0 F c))
    change QQ C t b Zp (B X c) (B X c) + _ = _
    --> ⊢ QQ C t b Zp (B X c) (B X c) + BB C (ρ c) (ρ c) / (Zp - Z) = …
    rw [f_sq (BB_f C) (Pt ..) (Pt ..), ← PB _ _ _ _ _ (Bt ..), (BB_f C).symm _ _ (Pt ..) (Bt ..), (BB_f C).symm _ _ (Pt ..) (Pt t b Z ..), PB t b Z _ _ (Pt ..), PB _ _ _ _ _ (Pt t b Zp ..)]
    --> ⊢ BB C (B X c) (P t b Zp X c) + ((-1) ^ 2 * QQ C t b Zp (B X c) (P t b Zp X c) + 2 * -1 * BB C (P t b Zp X c) (P 0 1 0 F c) + BB C (P 0 1 0 F c) (P 0 1 0 F c)) / (Zp - Z) = (Zp - Z)⁻¹ * (QQ C t b Z (B X c) (P t b Zp X c) - … + BB C (P 0 1 0 F c) (P 0 1 0 F c))
    simp only [QQ]; field_simp; /-> ⊢ BB C (B X c) (P t b Zp X c) * (Zp - Z) + (t * TT (B X c) (P t b Zp X c) + b * OO (B X c) (P t b Zp X c) - BB C (B X c) (P t b Zp X c) * Zp + -(2 * BB C (P t b Zp X c) (P 0 1 0 F c)) + BB C (P 0 1 0 F c) (P 0 1 0 F c)) = t * TT (B X c) (P t b Zp X c) + b * OO (B X c) (P t b Zp X c) - BB C (B X c) (P t b Zp X c) * Z - … + BB C (P 0 1 0 F c) (P 0 1 0 F c) -/ ring
  --> c : (_ : ℕ) × ℕ → ℝ
  --> ⊢ 2 * (∑ i ∈ s, c i * OO (bo a A nb i.fst (F (am i.fst) i.snd)) u - QQ C t b Zp (lc s c fun i => bo a A nb i.fst (X (am i.fst) i.snd)) u) - BB C (ρ c) (ρ c) / (Zp - Z) ≤ (Zp - Z) * BB C u u
  · have k := mul_nonneg d.le (B0 ((-(Zp-Z)⁻¹) • ρ c + u))
    --> k : 0 ≤ (Zp - Z) * BB C (-(Zp - Z)⁻¹ • ρ c + u) (-(Zp - Z)⁻¹ • ρ c + u)
    rw [f_sq (BB_f C) (ρt c) hu] at k
    --> k : 0 ≤ (Zp - Z) * ((-(Zp - Z)⁻¹) ^ 2 * BB C (ρ c) (ρ c) + 2 * -(Zp - Z)⁻¹ * BB C (ρ c) u + BB C u u)
    have e : BB C (ρ c) u = OO (B F c) u - QQ C t b Zp (B X c) u := by
      rw [(BB_f C).symm _ _ (ρt c) hu, (BB_f C).linear u hu _ _ _ (Pt ..) (Pt ..)]
      --> ⊢ -1 * BB C u (P t b Zp X c) + BB C u (P 0 1 0 F c) = OO (B F c) u - QQ C t b Zp (B X c) u
      simp only [(BB_f C).symm _ _ hu (Pt ..), PB _ _ _ _ _ hu, QQ]; /-> ⊢ -1 * (t * TT (B X c) u + b * OO (B X c) u - Zp * BB C (B X c) u) + (0 * TT (B F c) u + 1 * OO (B F c) u - 0 * BB C (B F c) u) = OO (B F c) u - (t * TT (B X c) u + b * OO (B X c) u - Zp * BB C (B X c) u) -/ ring
    rw [← lc_l OO_f (fun _ => bo_t ha) hu, ← e, ← sub_nonneg]
    --> ⊢ 0 ≤ (Zp - Z) * BB C u u - (2 * BB C (ρ c) u - BB C (ρ c) (ρ c) / (Zp - Z))
    refine k.trans_eq ?_; field_simp; /-> ⊢ BB C (ρ c) (ρ c) + -((Zp - Z) * 2 * BB C (ρ c) u) + (Zp - Z) ^ 2 * BB C u u = (Zp - Z) ^ 2 * BB C u u - ((Zp - Z) * 2 * BB C (ρ c) u - BB C (ρ c) (ρ c)) -/ ring
end
def vv (Z : ℝ) (y : Space) : ℝ := -(7/‖y - cz (-1.227)‖ + Z/‖y - cz 2.148‖)
theorem vv_w (Z) : Weight (vv Z) := by unfold vv; /-> ⊢ Weight fun y => -(7 / ‖y - cz (-1.227)‖ + Z / ‖y - cz 2.148‖) -/ fun_prop
theorem form_vv (Z) {f g} (hf : Trial f) (hg : Trial g) : form₁ (vv Z) f g = TT f g - 7 * BB (-1.227) f g - Z * BB 2.148 f g := by
  rw [form_T (vv_w Z) hf hg]
  --> ⊢ TT f g + ∫ (x : Space), vv Z x * (f x * g x) = TT f g - 7 * BB (-1.227) f g - Z * BB 2.148 f g
  simp only [vv, BB, div_eq_mul_inv, neg_mul, add_mul, mul_assoc, integral_neg]
  --> ⊢ TT f g + -∫ (a : Space), 7 * (‖a - cz (-1.227)‖⁻¹ * (f a * g a)) + Z * (‖a - cz 2.148‖⁻¹ * (f a * g a)) = (TT f g - 7 * ∫ (x : Space), ‖x - cz (-1.227)‖⁻¹ * (f x * g x)) - Z * ∫ (x : Space), ‖x - cz 2.148‖⁻¹ * (f x * g x)
  rw [integral_add (by fun_prop) (by fun_prop), integral_const_mul, integral_const_mul]; /-> ⊢ TT f g + -((7 * ∫ (a : Space), ‖a - cz (-1.227)‖⁻¹ * (f a * g a)) + Z * ∫ (a : Space), ‖a - cz 2.148‖⁻¹ * (f a * g a)) = … -/ ring
end W
end
end

-- Module Er
def Er.Facts : Prop :=
  (∀ «s» : ℕ, «s» < (4 : ℕ) → (∀ «m» : ℕ, «m» < (7 : ℕ) → (∀ «i» : ℕ, «i» < (Numerics.«no» «s» «m») → ((0 : ℝ) < (Numerics.«GW» «s» «m» «i» «i»))))) ∧
  (∀ «s» : ℕ, «s» < (4 : ℕ) → (∀ «p» : ℕ, «p» < (Numerics.«nn» «s») → (((Numerics.«mu» «s» «p») < (13 : ℕ)) ∧ (((Numerics.«oi» «s» «p») < (Numerics.«no» «s» (Numerics.«amu» (Numerics.«mu» «s» «p»)))) ∧ (∀ «q» : ℕ, «q» < (Numerics.«nn» «s») → ((«p» = «q») ∨ (((Numerics.«mu» «s» «p») ≠ (Numerics.«mu» «s» «q»)) ∨ ((Numerics.«oi» «s» «p») ≠ (Numerics.«oi» «s» «q»))))))))) ∧
  True
section
noncomputable section
namespace W
open QM Finset Numerics
theorem dk_eq {u s M a b i j} (h : dk u s M a b i j = 1) : ku u 0 = s ∧ ku u 1 = M ∧ ku u 2 = a ∧ ku u 3 = b ∧ ku u 4 = i ∧ ku u 5 = j := of_not_not fun n => zero_ne_one ((if_neg n).symm.trans h)
theorem dkc_eq {u s M a b i j} (h : dkc u s M a b i j = 1) (f : ℕ → ℕ → ℕ → ℕ → ℕ → ℕ → ℝ) : f (ku u 0) (ku u 1) (ku u 2) (ku u 3) (ku u 4) (ku u 5) = if a = b ∧ i < j then f s M b a j i else f s M a b i j := by
  unfold dkc at h; /-> h : (if a = b ∧ i < j then dk u s M b a j i else dk u s M a b i j) = 1 -/ split_ifs at h ⊢ <;> simp only [dk_eq h]
theorem AF_eq (a b c d n x y) : AF a b c d n x y = AA a c n x y * AA b d n x y := by
  unfold AF; split_ifs with h k
  --> h : n = 0  ⊢ 1 = AA a c n x y * AA b d n x y
  · simp [h, AA, ch]
  --> h : ¬n = 0;  k : a = b ∧ c = d  ⊢ AA a c n x y ^ 2 = AA a c n x y * AA b d n x y
  · simp [k.1, k.2, sq]
  --> h : ¬n = 0;  k : ¬(a = b ∧ c = d)  ⊢ AA a c n x y * AA b d n x y = AA a c n x y * AA b d n x y
  · rfl
-- memo
theorem gZ_eq : gZ = fZ := by
  funext s i j k l
  --> s i j k l : ℕ  ⊢ gZ s i j k l = fZ s i j k l
  have K (t) : Za t s i j k l = fZ s i j k l := by
    simp only [Za]; split_ifs with h
    --> h : t - Zo (Zr (t / 32)) 0 + Zo (Zr (t / 32)) 1 < Zo (Zr (t / 32)) 2 ∧ ki (Zr (t / 32)) 0 = s ∧ ki (Zr (t / 32)) 2 = i ∧ ki (Zr (t / 32)) 3 = j ∧ kp (t - Zo (Zr (t / 32)) 0 + Zo (Zr (t / 32)) 1) 1 = k ∧ kp (t - Zo (Zr (t / 32)) 0 + Zo (Zr (t / 32)) 1) 2 = l
    --> ⊢ Zt t = fZ s i j k l
    · simp only [Zt, if_pos h.1]; /-> ⊢ fZ (ki (Zr (t / 32)) 0) (ki (Zr (t / 32)) 2) (ki (Zr (t / 32)) 3) (kp (t - Zo (Zr (t / 32)) 0 + Zo (Zr (t / 32)) 1) 1) (kp (t - Zo (Zr (t / 32)) 0 + Zo (Zr (t / 32)) 1) 2) = fZ s i j k l -/ simp only [h]
    --> h : ¬(t - Zo (Zr (t / 32)) 0 + Zo (Zr (t / 32)) 1 < Zo (Zr (t / 32)) 2 ∧ ki (Zr (t / 32)) 0 = s ∧ ki (Zr (t / 32)) 2 = i ∧ ki (Zr (t / 32)) 3 = j ∧ kp (t - Zo (Zr (t / 32)) 0 + Zo (Zr (t / 32)) 1) 1 = k ∧ kp (t - Zo (Zr (t / 32)) 0 + Zo (Zr (t / 32)) 1) 2 = l)
    --> ⊢ fZ s i j k l = fZ s i j k l
    · rfl
  exact K _
theorem gI_eq : gI = fI := by
  funext s n i j k l
  --> s n i j k l : ℕ  ⊢ gI s n i j k l = fI s n i j k l
  have K (t) : Ia t s n i j k l = fI s n i j k l := by
    simp only [Ia]; split_ifs with h
    --> h : t - Io (Ir (t / 32)) 0 + Io (Ir (t / 32)) 1 < Io (Ir (t / 32)) 2 ∧ ki (Ir (t / 32)) 0 = s ∧ ki (Ir (t / 32)) 1 = n ∧ ki (Ir (t / 32)) 2 = i ∧ ki (Ir (t / 32)) 3 = j ∧ kp (t - Io (Ir (t / 32)) 0 + Io (Ir (t / 32)) 1) 1 = k ∧ kp (t - Io (Ir (t / 32)) 0 + Io (Ir (t / 32)) 1) 2 = l
    --> ⊢ It t = fI s n i j k l
    · simp only [It, if_pos h.1]; /-> ⊢ fI (ki (Ir (t / 32)) 0) (ki (Ir (t / 32)) 1) (ki (Ir (t / 32)) 2) (ki (Ir (t / 32)) 3) (kp (t - Io (Ir (t / 32)) 0 + Io (Ir (t / 32)) 1) 1) (kp (t - Io (Ir (t / 32)) 0 + Io (Ir (t / 32)) 1) 2) = fI s n i j k l -/ simp only [h]
    --> h : ¬(t - Io (Ir (t / 32)) 0 + Io (Ir (t / 32)) 1 < Io (Ir (t / 32)) 2 ∧ ki (Ir (t / 32)) 0 = s ∧ ki (Ir (t / 32)) 1 = n ∧ ki (Ir (t / 32)) 2 = i ∧ ki (Ir (t / 32)) 3 = j ∧ kp (t - Io (Ir (t / 32)) 0 + Io (Ir (t / 32)) 1) 1 = k ∧ kp (t - Io (Ir (t / 32)) 0 + Io (Ir (t / 32)) 1) 2 = l)
    --> ⊢ fI s n i j k l = fI s n i j k l
    · rfl
  exact K _
theorem layA (u v) (h : rA u = 0) (a : Ao u 1 ≤ v) (b : v < Ao u 2) : At (Ao u 0 + (v - Ao u 1)) = fA (ku u 0) (ku u 1) (ku u 2) (ku u 3) (ku u 4) (ku u 5) (ku v 2) (ku v 3) (ku v 4) (ku v 5) := by
  have k := sum_eq_zero_iff.1 h (v - Ao u 1) (mem_range.2 (by omega))
  --> k : (if Ar ((Ao u 0 + (v - Ao u 1)) / 32) = u then 0 else 1) = 0
  have e := of_not_not fun n => one_ne_zero ((if_neg n).symm.trans k)
  --> e : Ar ((Ao u 0 + (v - Ao u 1)) / 32) = u
  simp only [At, e, Nat.add_sub_cancel_left, Nat.sub_add_cancel a, if_pos b]
theorem gA_eq : gA = fA := by
  funext s M a b i j c d k l
  --> s M a b i j c d k l : ℕ  ⊢ gA s M a b i j c d k l = fA s M a b i j c d k l
  have K (t) : Aa t s M a b i j c d k l = fA s M a b i j c d k l := by
    simp only [Aa]; split_ifs with h
    --> ⊢ At t = fA s M a b i j c d k l
    · simp only [At, if_pos h.1]; /-> ⊢ fA (ku (Ar (t / 32)) 0) (ku (Ar (t / 32)) 1) (ku (Ar (t / 32)) 2) (ku (Ar (t / 32)) 3) (ku (Ar (t / 32)) 4) (ku (Ar (t / 32)) 5) (ku (t - Ao (Ar (t / 32)) 0 + Ao (Ar (t / 32)) 1) 2) (ku (t - Ao (Ar (t / 32)) 0 + Ao (Ar (t / 32)) 1) 3) (ku (t - Ao (Ar (t / 32)) 0 + Ao (Ar (t / 32)) 1) 4) (ku (t - Ao (Ar (t / 32)) 0 + Ao (Ar (t / 32)) 1) 5) = fA s M a b i j c d k l -/ simp only [h]
    --> ⊢ fA s M a b i j c d k l = fA s M a b i j c d k l
    · rfl
  exact K _
theorem qB_eq (u v) : qB u v = fB (ku u 0) (ku u 1) (ku u 2) (ku u 3) (ku u 4) (ku u 5) (ku v 2) (ku v 3) (ku v 4) (ku v 5) := by
  simp only [qB]; split_ifs with h
  swap; /-> h : ¬(oA u = 0 ∧ Bo u 1 ≤ v ∧ v < Bo u 2)  ⊢ … = fB (ku u 0) (ku u 1) (ku u 2) (ku u 3) (ku u 4) (ku u 5) (ku v 2) (ku v 3) (ku v 4) (ku v 5) -/ rfl
  --> h : oA u = 0 ∧ Bo u 1 ≤ v ∧ v < Bo u 2
  --> ⊢ ∑ i ∈ range (ns (ku u 0) (ku u 2)), CO (ku u 0) (ku u 2) (ku u 4) i * At (pA u i + (v - Bo u 1)) = …
  refine sum_congr rfl fun i hi => congrArg _ ?_
  --> i : ℕ;  hi : i ∈ range (ns (ku u 0) (ku u 2))
  --> ⊢ At (pA u i + (v - Bo u 1)) = if ku u 2 = ku u 3 ∧ i < ku u 5 then gA (ku u 0) (ku u 1) (ku u 3) (ku u 2) (ku u 5) i (ku v 2) (ku v 3) (ku v 4) (ku v 5) else gA (ku u 0) (ku u 1) (ku u 2) (ku u 3) i (ku u 5) (ku v 2) (ku v 3) (ku v 4) (ku v 5)
  have k := sum_eq_zero_iff.1 h.1 i hi
  --> k : (if dkc (xA u i) (ku u 0) (ku u 1) (ku u 2) (ku u 3) i (ku u 5) = 1 ∧ rA (xA u i) = 0 ∧ Ao (xA u i) 1 ≤ Bo u 1 ∧ Bo u 2 ≤ Ao (xA u i) 2 then 0 else 1) = 0
  obtain ⟨a,b,c,d⟩ := of_not_not fun n => one_ne_zero ((if_neg n).symm.trans k)
  --> a : dkc (xA u i) (ku u 0) (ku u 1) (ku u 2) (ku u 3) i (ku u 5) = 1;  b : rA (xA u i) = 0
  --> c : Ao (xA u i) 1 ≤ Bo u 1;  d : Bo u 2 ≤ Ao (xA u i) 2
  have := layA _ v b (by omega) (by omega)
  --> this : At (Ao (xA u i) 0 + (v - Ao (xA u i) 1)) = fA (ku (xA u i) 0) (ku (xA u i) 1) (ku (xA u i) 2) (ku (xA u i) 3) (ku (xA u i) 4) (ku (xA u i) 5) (ku v 2) (ku v 3) (ku v 4) (ku v 5)
  rw [pA, gA_eq]; refine Eq.trans (congrArg _ (by omega)) (this.trans ?_)
  --> ⊢ fA (ku (xA u i) 0) (ku (xA u i) 1) (ku (xA u i) 2) (ku (xA u i) 3) (ku (xA u i) 4) (ku (xA u i) 5) (ku v 2) (ku v 3) (ku v 4) (ku v 5) = if ku u 2 = ku u 3 ∧ i < ku u 5 then fA (ku u 0) (ku u 1) (ku u 3) (ku u 2) (ku u 5) i (ku v 2) (ku v 3) (ku v 4) (ku v 5) else fA (ku u 0) (ku u 1) (ku u 2) (ku u 3) i (ku u 5) (ku v 2) (ku v 3) (ku v 4) (ku v 5)
  exact dkc_eq a (fun a b c d e f => fA a b c d e f (ku v 2) (ku v 3) (ku v 4) (ku v 5))
theorem layB (u v) (h : rB u = 0) (a : Bo u 1 ≤ v) (b : v < Bo u 2) : Bt (Bo u 0 + (v - Bo u 1)) = fB (ku u 0) (ku u 1) (ku u 2) (ku u 3) (ku u 4) (ku u 5) (ku v 2) (ku v 3) (ku v 4) (ku v 5) := by
  have k := sum_eq_zero_iff.1 h (v - Bo u 1) (mem_range.2 (by omega))
  --> k : (if Br ((Bo u 0 + (v - Bo u 1)) / 32) = u then 0 else 1) = 0
  have e := of_not_not fun n => one_ne_zero ((if_neg n).symm.trans k)
  --> e : Br ((Bo u 0 + (v - Bo u 1)) / 32) = u
  simp only [Bt, e, Nat.add_sub_cancel_left, Nat.sub_add_cancel a, if_pos b, qB_eq]
theorem gB_eq : gB = fB := by
  funext s M a b i j c d k l
  --> s M a b i j c d k l : ℕ  ⊢ gB s M a b i j c d k l = fB s M a b i j c d k l
  have K (t) : Ba t s M a b i j c d k l = fB s M a b i j c d k l := by
    simp only [Ba]; split_ifs with h
    --> ⊢ Bt t = fB s M a b i j c d k l
    · simp only [Bt, if_pos h.1, qB_eq]; /-> ⊢ fB (ku (Br (t / 32)) 0) (ku (Br (t / 32)) 1) (ku (Br (t / 32)) 2) (ku (Br (t / 32)) 3) (ku (Br (t / 32)) 4) (ku (Br (t / 32)) 5) (ku (t - Bo (Br (t / 32)) 0 + Bo (Br (t / 32)) 1) 2) (ku (t - Bo (Br (t / 32)) 0 + Bo (Br (t / 32)) 1) 3) (ku (t - Bo (Br (t / 32)) 0 + Bo (Br (t / 32)) 1) 4) (ku (t - Bo (Br (t / 32)) 0 + Bo (Br (t / 32)) 1) 5) = fB s M a b i j c d k l -/ simp only [h]
    --> ⊢ fB s M a b i j c d k l = fB s M a b i j c d k l
    · rfl
  exact K _
theorem qC_eq (u v) : qC u v = fC (ku u 0) (ku u 1) (ku u 2) (ku u 3) (ku u 4) (ku u 5) (ku v 2) (ku v 3) (ku v 4) (ku v 5) := by
  simp only [qC]; split_ifs with h
  swap; /-> h : ¬(oB u = 0 ∧ Co u 1 ≤ v ∧ v < Co u 2)  ⊢ … = fC (ku u 0) (ku u 1) (ku u 2) (ku u 3) (ku u 4) (ku u 5) (ku v 2) (ku v 3) (ku v 4) (ku v 5) -/ rfl
  --> h : oB u = 0 ∧ Co u 1 ≤ v ∧ v < Co u 2
  --> ⊢ ∑ i ∈ range (ns (ku u 0) (ku u 3)), CO (ku u 0) (ku u 3) (ku u 5) i * Bt (pB u i + (v - Co u 1)) = …
  refine sum_congr rfl fun i hi => congrArg _ ?_
  --> i : ℕ;  hi : i ∈ range (ns (ku u 0) (ku u 3))
  --> ⊢ Bt (pB u i + (v - Co u 1)) = gB (ku u 0) (ku u 1) (ku u 2) (ku u 3) (ku u 4) i (ku v 2) (ku v 3) (ku v 4) (ku v 5)
  have k := sum_eq_zero_iff.1 h.1 i hi
  --> k : (if dk (xB u i) (ku u 0) (ku u 1) (ku u 2) (ku u 3) (ku u 4) i = 1 ∧ rB (xB u i) = 0 ∧ Bo (xB u i) 1 ≤ Co u 1 ∧ Co u 2 ≤ Bo (xB u i) 2 then 0 else 1) = 0
  obtain ⟨a,b,c,d⟩ := of_not_not fun n => one_ne_zero ((if_neg n).symm.trans k)
  --> a : dk (xB u i) (ku u 0) (ku u 1) (ku u 2) (ku u 3) (ku u 4) i = 1;  b : rB (xB u i) = 0
  --> c : Bo (xB u i) 1 ≤ Co u 1;  d : Co u 2 ≤ Bo (xB u i) 2
  have := layB _ v b (by omega) (by omega)
  --> this : Bt (Bo (xB u i) 0 + (v - Bo (xB u i) 1)) = fB (ku (xB u i) 0) (ku (xB u i) 1) (ku (xB u i) 2) (ku (xB u i) 3) (ku (xB u i) 4) (ku (xB u i) 5) (ku v 2) (ku v 3) (ku v 4) (ku v 5)
  rw [pB, gB_eq]; refine Eq.trans (congrArg _ (by omega)) (this.trans ?_)
  --> ⊢ fB (ku (xB u i) 0) (ku (xB u i) 1) (ku (xB u i) 2) (ku (xB u i) 3) (ku (xB u i) 4) (ku (xB u i) 5) (ku v 2) (ku v 3) (ku v 4) (ku v 5) = fB (ku u 0) (ku u 1) (ku u 2) (ku u 3) (ku u 4) i (ku v 2) (ku v 3) (ku v 4) (ku v 5)
  simp only [dk_eq a]
theorem layC (u v) (h : rC u = 0) (a : Co u 1 ≤ v) (b : v < Co u 2) : Ct (Co u 0 + (v - Co u 1)) = fC (ku u 0) (ku u 1) (ku u 2) (ku u 3) (ku u 4) (ku u 5) (ku v 2) (ku v 3) (ku v 4) (ku v 5) := by
  have k := sum_eq_zero_iff.1 h (v - Co u 1) (mem_range.2 (by omega))
  --> k : (if Cr ((Co u 0 + (v - Co u 1)) / 32) = u then 0 else 1) = 0
  have e := of_not_not fun n => one_ne_zero ((if_neg n).symm.trans k)
  --> e : Cr ((Co u 0 + (v - Co u 1)) / 32) = u
  simp only [Ct, e, Nat.add_sub_cancel_left, Nat.sub_add_cancel a, if_pos b, qC_eq]
theorem gC_eq : gC = fC := by
  funext s M a b i j c d k l
  --> s M a b i j c d k l : ℕ  ⊢ gC s M a b i j c d k l = fC s M a b i j c d k l
  have K (t) : Ca t s M a b i j c d k l = fC s M a b i j c d k l := by
    simp only [Ca]; split_ifs with h
    --> ⊢ Ct t = fC s M a b i j c d k l
    · simp only [Ct, if_pos h.1, qC_eq]; /-> ⊢ fC (ku (Cr (t / 32)) 0) (ku (Cr (t / 32)) 1) (ku (Cr (t / 32)) 2) (ku (Cr (t / 32)) 3) (ku (Cr (t / 32)) 4) (ku (Cr (t / 32)) 5) (ku (t - Co (Cr (t / 32)) 0 + Co (Cr (t / 32)) 1) 2) (ku (t - Co (Cr (t / 32)) 0 + Co (Cr (t / 32)) 1) 3) (ku (t - Co (Cr (t / 32)) 0 + Co (Cr (t / 32)) 1) 4) (ku (t - Co (Cr (t / 32)) 0 + Co (Cr (t / 32)) 1) 5) = fC s M a b i j c d k l -/ simp only [h]
    --> ⊢ fC s M a b i j c d k l = fC s M a b i j c d k l
    · rfl
  exact K _
theorem gD_eq : gD = fD := by
  funext s M a b i j c d k l
  --> s M a b i j c d k l : ℕ  ⊢ gD s M a b i j c d k l = fD s M a b i j c d k l
  have K (t) : Da t s M a b i j c d k l = fD s M a b i j c d k l := by
    simp only [Da]; split_ifs with h
    --> ⊢ Dt t = fD s M a b i j c d k l
    · simp only [Dt, if_pos h.1]; /-> ⊢ fD (ku (Dr (t / 32)) 0) (ku (Dr (t / 32)) 1) (ku (Dr (t / 32)) 2) (ku (Dr (t / 32)) 3) (ku (Dr (t / 32)) 4) (ku (Dr (t / 32)) 5) (ku (t - Do (Dr (t / 32)) 0 + Do (Dr (t / 32)) 1) 2) (ku (t - Do (Dr (t / 32)) 0 + Do (Dr (t / 32)) 1) 3) (ku (t - Do (Dr (t / 32)) 0 + Do (Dr (t / 32)) 1) 4) (ku (t - Do (Dr (t / 32)) 0 + Do (Dr (t / 32)) 1) 5) = fD s M a b i j c d k l -/ simp only [h]
    --> ⊢ fD s M a b i j c d k l = fD s M a b i j c d k l
    · rfl
  exact K _
-- end memo
theorem fD_s (s M a b i j c d o p) : fD s M a b i j c d o p = sD s M a b i j c d o p := by
  simp only [fD]; split_ifs with h
  swap; /-> h : ¬(oK s M c d = 0 ∧ dk (did s M a b i j) s M a b i j = 1 ∧ rC (did s M a b i j) = 0 ∧ Co (did s M a b i j) 1 ≤ did s M c d 0 0 ∧ did s M c d 0 0 + span s c d < Co (did s M a b i j) 2)  ⊢ sD s M a b i j c d o p = sD s M a b i j c d o p -/ rfl
  --> h : oK s M c d = 0 ∧ dk (did s M a b i j) s M a b i j = 1 ∧ rC (did s M a b i j) = 0 ∧ Co (did s M a b i j) 1 ≤ did s M c d 0 0 ∧ did s M c d 0 0 + span s c d < Co (did s M a b i j) 2
  --> ⊢ ∑ k ∈ range (ns s c), CO s c o k * ∑ l ∈ range (ns s d), CO s d p l * Ct (Co (did s M a b i j) 0 + (did s M c d 0 0 - Co (did s M a b i j) 1) + pos s c d k l) = sD s M a b i j c d o p
  refine sum_congr rfl fun k hk => congrArg _ <| sum_congr rfl fun l hl => congrArg _ ?_
  --> k : ℕ;  hk : k ∈ range (ns s c);  l : ℕ;  hl : l ∈ range (ns s d)
  --> ⊢ … = if c = d ∧ k < l then gC s M a b i j d c l k else gC s M a b i j c d k l
  have K := sum_eq_zero_iff.1 (sum_eq_zero_iff.1 h.1 k hk) l hl
  --> K : (if did s M c d 0 0 + pos s c d k l < nU ∧ dkc (did s M c d 0 0 + pos s c d k l) s M c d k l = 1 ∧ pos s c d k l ≤ span s c d then 0 else 1) = 0
  obtain ⟨_,x,y⟩ := of_not_not fun n => one_ne_zero ((if_neg n).symm.trans K)
  --> left✝ : did s M c d 0 0 + pos s c d k l < nU
  --> x : dkc (did s M c d 0 0 + pos s c d k l) s M c d k l = 1;  y : pos s c d k l ≤ span s c d
  have := layC _ (did s M c d 0 0 + Numerics.pos s c d k l) h.2.2.1 (by omega) (by omega)
  --> this : Ct (Co (did s M a b i j) 0 + (did s M c d 0 0 + pos s c d k l - Co (did s M a b i j) 1)) = fC (ku (did s M a b i j) 0) (ku (did s M a b i j) 1) (ku (did s M a b i j) 2) (ku (did s M a b i j) 3) (ku (did s M a b i j) 4) (ku (did s M a b i j) 5) (ku (did s M c d 0 0 + pos s c d k l) 2) (ku (did s M c d 0 0 + pos s c d k l) 3) (ku (did s M c d 0 0 + pos s c d k l) 4) (ku (did s M c d 0 0 + pos s c d k l) 5)
  rw [gC_eq]; refine Eq.trans (congrArg _ (by omega)) (this.trans ?_)
  --> ⊢ fC (ku (did s M a b i j) 0) (ku (did s M a b i j) 1) (ku (did s M a b i j) 2) (ku (did s M a b i j) 3) (ku (did s M a b i j) 4) (ku (did s M a b i j) 5) (ku (did s M c d 0 0 + pos s c d k l) 2) (ku (did s M c d 0 0 + pos s c d k l) 3) (ku (did s M c d 0 0 + pos s c d k l) 4) (ku (did s M c d 0 0 + pos s c d k l) 5) = if c = d ∧ k < l then fC s M a b i j d c l k else fC s M a b i j c d k l
  simp only [dk_eq h.2.1]; /-> ⊢ fC s M a b i j … … … … = … -/ exact dkc_eq x fun _ _ => fC s M a b i j
theorem amu_eq : amu = am := rfl
theorem am_m {μ} (h : μ < 13) : am (12-μ) = am μ := by unfold am; omega
theorem am7 {μ} (h : μ < 13) : am μ < 7 := by unfold am; omega
theorem ex_p (s j) : 0 < ex s j := Real.exp_pos _
def HI {E : Type} [NormedAddCommGroup E] [NormedSpace ℝ E] (f : Space × Space → E) (v : E) := Integrable f ∧ ∫ z, f z = v
theorem HI.eq {E : Type} [NormedAddCommGroup E] [NormedSpace ℝ E] {f g} {v w : E} (h : HI f v) (a : ∀ z, g z = f z) (b : w = v) : HI g w := by rwa [funext a, b]
theorem HI.add {f g} {v w : ℝ} (a : HI f v) (b : HI g w) : HI (fun z => f z + g z) (v+w) := ⟨a.1.add b.1, by rw [integral_add a.1 b.1, a.2, b.2]⟩
theorem HI.mul {f} {v : ℝ} (a : HI f v) (c : ℝ) : HI (fun z => c * f z) (c*v) := ⟨a.1.const_mul c, by rw [integral_const_mul, a.2]⟩
def HC (f : Space × Space → ℂ) (v : ℝ) := HI f (v:ℂ)
theorem HC.re {f v} (a : HC f v) : HI (fun z => (f z).re) v := ⟨a.1.re, (integral_re a.1).trans (by simp [a.2])⟩
theorem HC.im {f v} (a : HC f v) : HI (fun z => (f z).im) 0 := ⟨a.1.im, (integral_im a.1).trans (by simp [a.2])⟩
theorem HC.sum {f : ℕ → _} {v : ℕ → ℝ} (n) (c : ℕ → ℝ) (a : ∀ i, HC (f i) (v i)) : HC (fun z => ∑ i ∈ range n, c i * f i z) (∑ i ∈ range n, c i * v i) :=
  ⟨integrable_finsetSum _ fun i _ => (a i).1.const_mul _, by rw [integral_finsetSum _ fun i _ => (a i).1.const_mul _]; /-> ⊢ ∑ i ∈ range n, ∫ (a : Space × Space), ↑(c i) * f i a = ↑(∑ i ∈ range n, c i * v i) -/ simp [integral_const_mul, (a _).2]⟩
def gs (s j : ℕ) := GG (ex s j) (ez s j)
theorem fI_m (s n i j k l) : fI s n (max i j) (min i j) (max k l) (min k l) = xI s n i j k l := by
  have T (i j k l) : tp s n i j k l = boys (n+2) (xx s i j k l) := by
    simp only [tp, gZ_eq, fZ]; split_ifs with h
    --> h : n + 2 ≤ 10
    --> ⊢ qm_boys_down (n + 2) (10 - (n + 2)) (xx s i j k l) (Real.exp (-xx s i j k l)) (boys 10 (xx s i j k l)) = boys (n + 2) (xx s i j k l)
    exacts [boys_down h _, rfl]
  have E (i j k l) : fI s n i j k l = xI s n i j k l := by simp only [fI, T, xI, rad, xx]
  rw [E]; clear T E
  --> ⊢ xI s n (max i j) (min i j) (max k l) (min k l) = xI s n i j k l
  have a (i j) : pe s i j = pe s j i := add_comm _ _
  have b (i j) : pz s i j = pz s j i := by simp only [pz, a i j]; /-> ⊢ (ex s i * ez s i + ex s j * ez s j) / pe s j i = (ex s j * ez s j + ex s i * ez s i) / pe s j i -/ ring
  have c (i j) : pk s i j = pk s j i := by simp only [pk, a i j]; congr 1; /-> ⊢ -(ex s i * ex s j / pe s j i) * (ez s i - ez s j) ^ 2 = -(ex s j * ex s i / pe s j i) * (ez s j - ez s i) ^ 2 -/ ring
  rcases le_total i j with h|h <;> rcases le_total k l with g|g <;> simp only [max_eq_left, max_eq_right, min_eq_left, min_eq_right, h, g, xI, a, b, c]
theorem PR_i (s a b c d i j k l) : HC (fun z => mo a b z.1 * mo c d z.2 * (KK (1-s/2) (z.1-z.2) * (gs s i z.1 * gs s j z.1 * (gs s k z.2 * gs s l z.2)) : ℝ)) (PR s a b c d i j k l) := by
  have p (i j) : 0 < pe s i j := add_pos (ex_p _ _) (ex_p _ _)
  have g (i j x) : gs s i x * gs s j x = pk s i j * GG (pe s i j) (pz s i j) x := GG_mul (p i j) _ _ _
  refine HI.eq (HC.sum 1 (fun _ => pk s i j * pk s k l) fun _ => two (p i j) (p k l) (pz s i j) (pz s k l) (1-s/2) a b c d) (fun z => by simp only [g, sum_range_one]; push_cast; ring) (congrArg _ ?_)
  simp only [PR, AF_eq, gI_eq, fI_m, sum_range_one]; split_ifs
  --> h✝ : a + c = b + d  ⊢ (long)
  · rw [mul_sum]; exact sum_congr rfl fun _ _ => by simp only [xI, II, Nat.cast_one]; /-> x✝ : x✝¹ ∈ range (a + c + 1)  ⊢ (long) -/ ring
  --> h✝ : ¬a + c = b + d  ⊢ 0 = pk s i j * pk s k l * 0
  · simp
theorem PR_c (s a b c d i j k l) : PR s a b c d i j k l = PR s b a d c i j k l := by
  simp only [PR, AF_eq, eq_comm (a := b+d)]; split_ifs with h
  --> h : a + c = b + d  ⊢ (long)
  · rw [h]; exact sum_congr rfl fun _ _ => by ring
  --> h : ¬a + c = b + d  ⊢ 0 = 0
  · rfl
theorem PR_s (s a b c d i j k l) : PR s a b c d i j k l = PR s c d a b k l i j := by
  rw [← (PR_i ..).re.2, ← (PR_i ..).re.2, Measure.volume_eq_prod, ← integral_prod_swap]
  --> ⊢ ∫ (z : Space × Space), (mo a b z.swap.1 * mo c d z.swap.2 * ↑(KK (1 - s / 2) (z.swap.1 - z.swap.2) * (gs s i z.swap.1 * gs s j z.swap.1 * (gs s k z.swap.2 * gs s l z.swap.2)))).re ∂volume.prod volume = ∫ (z : Space × Space), (fun z => (mo c d z.1 * mo a b z.2 * ↑(KK (1 - s / 2) (z.1 - z.2) * (gs s k z.1 * gs s l z.1 * (gs s i z.2 * gs s j z.2)))).re) z ∂volume.prod volume
  congr 1; ext z; simp only [Prod.swap, KK, norm_sub_rev z.2]; congr 1; push_cast; /-> z : Space × Space  ⊢ mo a b z.2 * mo c d z.1 * (↑(if 1 - s / 2 = 0 then ‖z.1 - z.2‖⁻¹ else ‖z.1 - z.2‖) * (↑(gs s i z.2) * ↑(gs s j z.2) * (↑(gs s k z.1) * ↑(gs s l z.1)))) = mo c d z.1 * mo a b z.2 * (↑(if 1 - s / 2 = 0 then ‖z.1 - z.2‖⁻¹ else ‖z.1 - z.2‖) * (↑(gs s k z.1) * ↑(gs s l z.1) * (↑(gs s i z.2) * ↑(gs s j z.2)))) -/ ring
theorem fA1 (s M a b i j c d k l) : fA s M b a j i c d k l = fA s M a b i j c d k l := by
  simp only [fA, PR, add_comm b a, max_comm j i, min_comm j i, pe, add_comm (ex s j) (ex s i)]
theorem fA3 (s M a b i j c d k l) : fA s M c d k l a b i j = fA s M a b i j c d k l := by
  unfold fA; /-> ⊢ PR s ((c + d + M) / 2) ((c + d - M) / 2) ((a + b - M) / 2) ((a + b + M) / 2) k l i j = PR s ((a + b + M) / 2) ((a + b - M) / 2) ((c + d - M) / 2) ((c + d + M) / 2) i j k l -/ rw [PR_s, PR_c]
theorem fA2 (s M a b i j c d k l) : fA s M a b i j d c l k = fA s M a b i j c d k l := by rw [fA3, fA1, fA3]
def tf (s m o : ℕ) (f : ℕ → ℝ) := ∑ i ∈ range (ns s m), CO s m o i * f i
theorem tf_c (s m o n p) (f : ℕ → ℕ → ℝ) : (tf s m o fun i => tf s n p fun j => f i j) = tf s n p fun j => tf s m o fun i => f i j := by
  simp only [tf, mul_sum]; rw [sum_comm]; /-> ⊢ ∑ y ∈ range (ns s n), ∑ x ∈ range (ns s m), CO s m o x * (CO s n p y * f x y) = ∑ x ∈ range (ns s n), ∑ i ∈ range (ns s m), CO s n p x * (CO s m o i * f i x) -/ simp only [mul_left_comm]
theorem fC_eq (s M a b o p c d k l) : fC s M a b o p c d k l = tf s b p fun j => tf s a o fun i => fA s M a b i j c d k l := by
  simp only [fC, gB_eq, fB, gA_eq, fun i j => fA1 s M a b i j, ite_self, tf]
theorem fD_eq (s M a b o p c d q r) : fD s M a b o p c d q r = tf s c q fun k => tf s d r fun l => tf s a o fun i => tf s b p fun j => fA s M a b i j c d k l := by
  simp only [fD_s, sD, gC_eq, fC_eq, fun i j k l => fA2 s M a b i j c d k l, ite_self, tf_c s b p a o]; /-> ⊢ (∑ x ∈ range (ns s c), CO s c q x * ∑ x_1 ∈ range (ns s d), CO s d r x_1 * tf s a o fun j => tf s b p fun i => fA s M a b j i c d x x_1) = … -/ rfl
theorem fD1 (s M a b i j c d k l) : fD s M b a j i c d k l = fD s M a b i j c d k l := by
  simp only [fD_eq, tf_c s b j a i, fun i j => fA1 s M a b i j]
theorem fD3 (s M a b i j c d k l) : fD s M c d k l a b i j = fD s M a b i j c d k l := by
  simp only [fD_eq, tf_c s b j c k, tf_c s b j d l, tf_c s a i c k, tf_c s a i d l, fun i j k l => fA3 s M a b i j c d k l]
theorem Tc_eq : Tc = fD := by
  have A : Ta = fD := by funext s M a b i j c d k l; /-> s M a b i j c d k l : ℕ  ⊢ Ta s M a b i j c d k l = fD s M a b i j c d k l -/ rw [Ta, gD_eq, fD3 s M a b, ite_self]
  have B : Tb = fD := by funext s M a b i j c d k l; /-> s M a b i j c d k l : ℕ  ⊢ Tb s M a b i j c d k l = fD s M a b i j c d k l -/ rw [Tb, A, fD1, ite_self]
  funext s M a b i j c d k l; /-> s M a b i j c d k l : ℕ  ⊢ Tc s M a b i j c d k l = fD s M a b i j c d k l -/ rw [Tc, B, fD3, fD1, fD3, ite_self]
def fo (s μ o : ℕ) (x : Space) : ℂ := ang μ x * (tf s (am μ) o fun j => gs s j x : ℝ)
theorem fo_m {μ} (h : μ < 13) (s o x) : fo s (12-μ) o x = (starRingEnd ℂ) (fo s μ o x) := by
  simp only [fo, am_m h, map_mul, Complex.conj_ofReal, ang, mo_conj]; /-> ⊢ mo (12 - μ - 6) (6 - (12 - μ)) x * ↑(tf s (am μ) o fun j => gs s j x) = mo (6 - μ) (μ - 6) x * ↑(tf s (am μ) o fun j => gs s j x) -/ congr 2 <;> omega
theorem Jr_i (s a i b j c k d l) : HC (fun z => fo s a i z.1 * fo s b j z.1 * (fo s c k z.2 * fo s d l z.2) * KK (1-s/2) (z.1-z.2)) (Jr s a i b j c k d l) := by
  refine HI.eq (HC.sum (ns s (am c)) (CO s (am c) k) fun k => HC.sum (ns s (am d)) (CO s (am d) l) fun l => HC.sum (ns s (am a)) (CO s (am a) i) fun i => HC.sum (ns s (am b)) (CO s (am b) j) fun j =>
    PR_i s (a-6+(b-6)) (6-a+(6-b)) (c-6+(d-6)) (6-c+(6-d)) i j k l) (fun z => ?_) (congrArg _ ?_)
  --> z : Space × Space
  --> ⊢ … = ∑ i_1 ∈ range (ns s (am c)), ↑(CO s (am c) k i_1) * ∑ i_2 ∈ range (ns s (am d)), ↑(CO s (am d) l i_2) * ∑ i_3 ∈ range (ns s (am a)), ↑(CO s (am a) i i_3) * ∑ i ∈ range (ns s (am b)), ↑(CO s (am b) j i) * (mo (a - 6 + (b - 6)) (6 - a + (6 - b)) z.1 * mo (c - 6 + (d - 6)) (6 - c + (6 - d)) z.2 * ↑(KK (1 - s / 2) (z.1 - z.2) * (gs s i_3 z.1 * gs s i z.1 * (gs s i_1 z.2 * gs s i_2 z.2))))
  · rw [show fo s a i z.1 * fo s b j z.1 * (fo s c k z.2 * fo s d l z.2) * KK (1-s/2) (z.1-z.2) = KK (1-s/2) (z.1-z.2) * fo s b j z.1 * fo s a i z.1 * fo s d l z.2 * fo s c k z.2 by ring]
    --> ⊢ ↑(KK (1 - s / 2) (z.1 - z.2)) * fo s b j z.1 * fo s a i z.1 * fo s d l z.2 * fo s c k z.2 = …
    simp only [fo, tf, ang, ← mo_mul]; push_cast
    conv_rhs => simp only [mul_sum]
    conv_lhs => simp only [mul_sum]; simp only [sum_mul]
    iterate 4 refine sum_congr rfl fun _ _ => ?_
    --> x✝⁶ : x✝⁷ ∈ range (ns s (am c));  x✝⁴ : x✝⁵ ∈ range (ns s (am d));  x✝² : x✝³ ∈ range (ns s (am a))
    --> x✝ : x✝¹ ∈ range (ns s (am b))  ⊢ (long)
    ring
  --> ⊢ Jr s a i b j c k d l = ∑ i_1 ∈ range (ns s (am c)), CO s (am c) k i_1 * ∑ i_2 ∈ range (ns s (am d)), CO s (am d) l i_2 * ∑ i_3 ∈ range (ns s (am a)), CO s (am a) i i_3 * ∑ i ∈ range (ns s (am b)), CO s (am b) j i * PR s (a - 6 + (b - 6)) (6 - a + (6 - b)) (c - 6 + (d - 6)) (6 - c + (6 - d)) i_3 i i_1 i_2
  · rw [Jr]; split_ifs with h
    --> h : a + b + c + d = 24
    --> ⊢ Tc s (a + b - 12 + (12 - (a + b))) (amu a) (amu b) i j (amu c) (amu d) k l = …
    · simp only [Tc_eq, fD_eq, tf, amu_eq, fA]
      iterate 4 refine sum_congr rfl fun _ _ => congrArg _ ?_
      --> x✝⁶ : x✝⁷ ∈ range (ns s (am c));  x✝⁴ : x✝⁵ ∈ range (ns s (am d));  x✝² : x✝³ ∈ range (ns s (am a))
      --> x✝ : x✝¹ ∈ range (ns s (am b))
      --> ⊢ PR s ((am a + am b + (a + b - 12 + (12 - (a + b)))) / 2) ((am a + am b - (a + b - 12 + (12 - (a + b)))) / 2) ((am c + am d - (a + b - 12 + (12 - (a + b)))) / 2) ((am c + am d + (a + b - 12 + (12 - (a + b)))) / 2) x✝³ x✝¹ x✝⁷ x✝⁵ = PR s (a - 6 + (b - 6)) (6 - a + (6 - b)) (c - 6 + (d - 6)) (6 - c + (6 - d)) x✝³ x✝¹ x✝⁷ x✝⁵
      have E {a b c d a' b' c' d' i j k l} (h : a = a' ∧ b = b' ∧ c = c' ∧ d = d') : PR s a b c d i j k l = PR s a' b' c' d' i j k l := by simp only [h]
      rcases le_total 12 (a+b) with g|g
      --> g : 12 ≤ a + b
      · apply E; unfold am; /-> ⊢ (a - 6 + (6 - a) + (b - 6 + (6 - b)) + (a + b - 12 + (12 - (a + b)))) / 2 = a - 6 + (b - 6) ∧ (a - 6 + (6 - a) + (b - 6 + (6 - b)) - (a + b - 12 + (12 - (a + b)))) / 2 = 6 - a + (6 - b) ∧ (c - 6 + (6 - c) + (d - 6 + (6 - d)) - (a + b - 12 + (12 - (a + b)))) / 2 = c - 6 + (d - 6) ∧ (c - 6 + (6 - c) + (d - 6 + (6 - d)) + (a + b - 12 + (12 - (a + b)))) / 2 = 6 - c + (6 - d) -/ omega
      --> g : a + b ≤ 12
      · rw [PR_c]; apply E; unfold am; /-> ⊢ (a - 6 + (6 - a) + (b - 6 + (6 - b)) - (a + b - 12 + (12 - (a + b)))) / 2 = a - 6 + (b - 6) ∧ (a - 6 + (6 - a) + (b - 6 + (6 - b)) + (a + b - 12 + (12 - (a + b)))) / 2 = 6 - a + (6 - b) ∧ (c - 6 + (6 - c) + (d - 6 + (6 - d)) + (a + b - 12 + (12 - (a + b)))) / 2 = c - 6 + (d - 6) ∧ (c - 6 + (6 - c) + (d - 6 + (6 - d)) - (a + b - 12 + (12 - (a + b)))) / 2 = 6 - c + (6 - d) -/ omega
    --> h : ¬a + b + c + d = 24
    --> ⊢ 0 = ∑ i_1 ∈ range (ns s (am c)), CO s (am c) k i_1 * ∑ i_2 ∈ range (ns s (am d)), CO s (am d) l i_2 * ∑ i_3 ∈ range (ns s (am a)), CO s (am a) i i_3 * ∑ i ∈ range (ns s (am b)), CO s (am b) j i * PR s (a - 6 + (b - 6)) (6 - a + (6 - b)) (c - 6 + (d - 6)) (6 - c + (6 - d)) i_3 i i_1 i_2
    · have : ¬ (a-6+(b-6)+(c-6+(d-6)) = 6-a+(6-b)+(6-c+(6-d))) := by omega
      simp only [PR, if_neg this]; /-> ⊢ 0 = ∑ x ∈ range (ns s (am c)), CO s (am c) k x * ∑ x ∈ range (ns s (am d)), CO s (am d) l x * ∑ x ∈ range (ns s (am a)), CO s (am a) i x * ∑ x ∈ range (ns s (am b)), CO s (am b) j x * 0 -/ simp
theorem Jr_s (s a i b j c k d l) : Jr s c k d l a i b j = Jr s a i b j c k d l := by
  simp only [Jr, Tc_eq, show c+d+a+b = a+b+c+d by omega]; split_ifs
  --> h✝ : a + b + c + d = 24
  --> ⊢ fD s (c + d - 12 + (12 - (c + d))) (amu c) (amu d) k l (amu a) (amu b) i j = fD s (a + b - 12 + (12 - (a + b))) (amu a) (amu b) i j (amu c) (amu d) k l
  · rw [fD3, show c+d-12+(12-(c+d)) = a+b-12+(12-(a+b)) by omega]
  --> h✝ : ¬a + b + c + d = 24  ⊢ 0 = 0
  · rfl
theorem Jr_m {a b c d} (ha : a<13) (hb : b<13) (hc : c<13) (hd : d<13) (s i j k l) : Jr s (12-a) i (12-b) j (12-c) k (12-d) l = Jr s a i b j c k d l := by
  rw [← (Jr_i ..).re.2, ← (Jr_i ..).re.2]; congr 1; ext z; dsimp only; rw [← Complex.conj_re]
  --> z : Space × Space
  --> ⊢ ((starRingEnd ℂ) (fo s (12 - a) i z.1 * fo s (12 - b) j z.1 * (fo s (12 - c) k z.2 * fo s (12 - d) l z.2) * ↑(KK (1 - s / 2) (z.1 - z.2)))).re = (fo s a i z.1 * fo s b j z.1 * (fo s c k z.2 * fo s d l z.2) * ↑(KK (1 - s / 2) (z.1 - z.2))).re
  simp only [fo_m, ha, hb, hc, hd, map_mul, Complex.conj_conj, Complex.conj_ofReal]
def orb (s p : ℕ) := bo (fun _ => ex s) (fun _ => ez s) (ns s) (mu s p) (CO s (am (mu s p)) (oi s p))
@[fun_prop] theorem orb_t (s p) : Trial (orb s p) := bo_t fun _ => ex_p s
theorem orb_eq (s p x) : orb s p x = (fo s (mu s p) (oi s p) x).re + (fo s (mu s p) (oi s p) x).im := by
  simp only [fo, Complex.re_mul_ofReal, Complex.im_mul_ofReal, ← add_mul]
  --> ⊢ orb s p x = ((ang (mu s p) x).re + (ang (mu s p) x).im) * tf s (am (mu s p)) (oi s p) fun j => gs s j x
  simp only [tf, orb, bo, lc, mul_sum, pr, cas, gs, mul_left_comm]
theorem mu13 (h : Er.Facts) {s p} (hs : s < 4) (hp : p < nn s) : mu s p < 13 := (h.2.1 s hs p hp).1
theorem orb_o (h : Er.Facts) {s} (hs : s < 4) : Orbitals (nn s) (orb s) := ⟨fun _ _ => orb_t _ _, fun p hp q hq => by
  --> ⊢ ∫ (y : Space), orb s p y * orb s q y = if p = q then 1 else 0
  obtain ⟨a,b,c⟩ := h.2.1 s hs p hp
  --> a : mu s p < 13;  b : oi s p < no s (amu (mu s p))
  --> c : ∀ q < nn s, p = q ∨ mu s p ≠ mu s q ∨ oi s p ≠ oi s q
  by_cases e : mu s p = mu s q
  --> e : mu s p = mu s q
  · have O := orbitals_of_gramSchmidt (n := no s (am (mu s p))) (M := ns s (am (mu s p))) (b := fun j => pr (mu s p) (ex s j) (ez s j)) (U := CO s (am (mu s p))) (fun _ _ => pr_t (ex_p _ _) _ _)
      (Sp s (am (mu s p))) (Craw s (am (mu s p))) (GW s (am (mu s p))) (fun i hi j hj => by
        --> i : ℕ;  hi : i < ns s (am (mu s p));  j : ℕ;  hj : j < ns s (am (mu s p))
        --> ⊢ ∫ (y : Space), pr (mu s p) (ex s i) (ez s i) y * pr (mu s p) (ex s j) (ez s j) y = Sp s (am (mu s p)) i j
        have := ob_eq (ex_p s i) (ex_p s j) 0 0 1 0 0 0 (-1) (mu s p) (mu s p) (ez s i) (ez s j)
        --> this : BB 0 (Ph 0 0 1 0 (mu s p) (ex s i) (ez s i)) (Ph 0 0 0 (-1) (mu s p) (ex s j) (ez s j)) = if mu s p = mu s p then ob (am (mu s p)) (ex s i) (ez s i - 0) (ex s j) (ez s j - 0) 0 1 0 0 0 (-1) else 0
        rw [Ph_1, Ph_B (ex_p s i) _ _ _ _ _ _ (pr_t (ex_p s j) _ _)] at this
        --> this : (0 * TT (pr (mu s p) (ex s i) (ez s i)) (pr (mu s p) (ex s j) (ez s j)) + 1 * ∫ (x : Space), pr (mu s p) (ex s i) (ez s i) x * pr (mu s p) (ex s j) (ez s j) x) - 0 * BB 0 (pr (mu s p) (ex s i) (ez s i)) (pr (mu s p) (ex s j) (ez s j)) = …
        simpa [Sp, hi, hj] using this) (fun _ _ _ _ => by rw [GW]; rfl) (fun _ _ => by rw [CO]) (by simpa using h.1 s hs _ (am7 a))
    --> O : Orbitals (no s (am (mu s p))) (combine (ns s (am (mu s p))) (fun j => pr (mu s p) (ex s j) (ez s j)) (CO s (am (mu s p))))
    unfold orb; rw [← e]
    --> ⊢ ∫ (y : Space), bo (fun x => ex s) (fun x => ez s) (ns s) (mu s p) (CO s (am (mu s p)) (oi s p)) y * bo (fun x => ex s) (fun x => ez s) (ns s) (mu s p) (CO s (am (mu s p)) (oi s q)) y = if p = q then 1 else 0
    refine (O.overlap _ b (oi s q) (by rw [e]; exact (h.2.1 s hs q hq).2.1)).trans ?_
    --> ⊢ (if oi s p = oi s q then 1 else 0) = if p = q then 1 else 0
    have := c q hq
    --> this : p = q ∨ mu s p ≠ mu s q ∨ oi s p ≠ oi s q
    exact if_congr (by constructor; tauto; rintro rfl; rfl) rfl rfl
  --> e : ¬mu s p = mu s q
  · have : QQ 0 0 1 0 (orb s p) (orb s q) = 0 := (QQ_bo fun _ => ex_p s).trans (if_neg e)
    rw [if_neg (by rintro rfl; exact e rfl)]; /-> ⊢ ∫ (y : Space), orb s p y * orb s q y = 0 -/ simpa [QQ, OO] using this⟩
def nuc (Z : ℝ) : List (ℝ × Space) := [(7, cz (-1.227)), (Z, cz 2.148)]
theorem nuc_r (Z) : nuclearRepulsion (nuc Z) = 7*Z/3.375 := by
  have : ‖cz (-1.227) - cz 2.148‖ = 3.375 := (sq_eq_sq₀ (norm_nonneg _) (by norm_num)).1 (by rw [nsq']; simp [r2, cz]; /-> ⊢ (-1.227 - 2.148) ^ 2 = 3.375 ^ 2 -/ norm_num)
  simp [nuclearRepulsion, nuc, this]
end W
end
end

-- Module On
def On.Facts : Prop :=
  (∀ «s» : ℕ, «s» < (2 : ℕ) → (∀ «c» : ℕ, «c» < (2 : ℕ) → (((0 : ℝ) < (Numerics.«cT» «s» «c»)) ∧ (((0 : ℝ) < (Numerics.«kap» «s»)) ∧ (((Numerics.«cZ» «s» «c») < (Numerics.«cP» «s» «c»)) ∧ (((∑ «l» ∈ Finset.range (Numerics.«n0» «s» «c»), ((((2 : ℕ) * «l») + (1 : ℕ)) * … (the rest restates the numerics in Lean)
section
noncomputable section
namespace W
open QM Finset Numerics
theorem conjq (n k : ℕ) (C K : ℕ → ℕ → ℝ) (y : ℕ → ℝ) : quad k (fun i j => ∑ p ∈ range n, C p i * ∑ q ∈ range n, K p q * C q j) y = quad n K fun p => ∑ i ∈ range k, y i * C p i := by
  rw [quad_conj (range k) (fun i p => C p i)]; /-> ⊢ … = ∑ a ∈ range k, ∑ b ∈ range k, (y a * ∑ i ∈ range n, ∑ j ∈ range n, C i a * K i j * C j b) * y b -/ simp only [quad, mul_sum, mul_assoc]
theorem onebody (e : Er.Facts) (h : On.Facts) {s} (hs : s < 2) (K : ∀ p < nn s, ∀ q < nn s, mu s p = mu s q ∨ KH s p q = 0) {u} (hu : Trial u) :
    quad (nn s) (KH s) (fun p => OO (orb s p) u) ≤ form₁ (vv (s+4)) u u + kap s^2/2 * OO u u := by
  have ha (m j) : 0 < ba s m j := by unfold ba; /-> ⊢ 0 < if j < ns s m then ex s j else Real.exp (bex s m j) -/ split_ifs <;> exact Real.exp_pos _
  have C (c) (hc : c < 2) : ∑ μ ∈ range 13, ∑ i ∈ range (nb s (am μ)), (if i < ngg s c (am μ) then -1 else 1) * OO (bo (ba s) (bz s) (nb s) μ (xf s c (am μ) i)) u ^ 2 ≤ QQ (cC c) (cT s c) (cB s c) (cZ s c) u u := by
    obtain ⟨a,b,d,f,g⟩ := h.1 s hs c hc
    --> a : 0 < cT s c;  b : 0 < kap s;  d : cZ s c < cP s c
    --> f : ∑ l ∈ range (n0 s c), (2 * l + 1) * (n0 s c - l) ≤ ∑ m ∈ range 13, ngg s c (amu m)
    --> g : ∀ m < 7, ngg s c m ≤ nb s m ∧ psd (nb s m) fun i j => (if i = j then if i < ngg s c m then -1 else 1 else 0) - (omm 0 s c m i j - 2 * omm 1 s c m i j + omm 2 s c m i j) / (cP s c - cZ s c)
    refine centre ha _ _ (kap s) _ _ (cP s c) (n0 s c) (by simpa using a) (by simpa using b) (by simp [cB]) (by simp [cP]) d _ (xch s c) _ (fun m hm => (g m hm).1) f (fun m hm => psd_congr (g m hm).2 fun i _ j _ => ?_) hu
    --> m : ℕ;  hm : m < 7;  i : ℕ;  x✝¹ : i < nb s m;  j : ℕ;  x✝ : j < nb s m  ⊢ (long)
    have E (k) (x y : ℕ → ℝ) : ∑ i ∈ range (nb s m), x i * ∑ j ∈ range (nb s m), y j * om k s c m i j = BI (ba s) (bz s) (nb s) (cC c) (if k = 2 then 0 else cT s c) (if k = 2 then 1 else cB s c) (if k = 2 then 0 else cP s c) (if k = 0 then cT s c else 0) (if k = 0 then cB s c else 1) (if k = 0 then cZ s c else 0) m x y :=
      sum_congr rfl fun i a => congrArg _ <| sum_congr rfl fun j b => by simp [om, mem_range.1 a, mem_range.1 b]
    simp only [omm, omv, E]; simp
  let y (μ j) := OO (pr μ (ba s (am μ) j) (bz s (am μ) j)) u
  have B (μ c) : OO (bo (ba s) (bz s) (nb s) μ c) u = ∑ j ∈ range (nb s (am μ)), c j * y μ j := lc_l OO_f (fun _ => pr_t (ha _ _) _ _) hu
  have P (μ p) : ∑ j ∈ range (nb s (am μ)), y μ j * Cp s μ p j = if mu s p = μ then OO (orb s p) u else 0 := by
    split_ifs with k
    --> k : mu s p = μ  ⊢ ∑ j ∈ range (nb s (am μ)), y μ j * Cp s μ p j = OO (orb s p) u
    · rw [orb, bo, lc_l OO_f (fun _ => pr_t (ex_p _ _) _ _) hu, nb, sum_range_add, k]
      --> ⊢ ∑ x ∈ range (ns s (am μ)), y μ x * Cp s μ p x + ∑ x ∈ range (nbx s (am μ)), y μ (ns s (am μ) + x) * Cp s μ p (ns s (am μ) + x) = ∑ i ∈ range (ns s (am μ)), CO s (am μ) (oi s p) i * OO (pr μ (ex s i) (ez s i)) u
      simp [Cp, k, amu_eq]; /-> ⊢ (∑ x ∈ range (ns s (am μ)), if x < ns s (am μ) then y μ x * CO s (am μ) (oi s p) x else 0) = … -/ exact sum_congr rfl fun j hj => by simp [y, ba, bz, mem_range.1 hj, mul_comm]
    --> k : ¬mu s p = μ  ⊢ ∑ j ∈ range (nb s (am μ)), y μ j * Cp s μ p j = 0
    · simp [Cp, k]
  have k := sum_le_sum fun μ (m : μ ∈ range 13) => quad_le (h.2.1 s hs μ (mem_range.1 m)) (y μ)
  --> k : ∑ i ∈ range 13, quad (nb s (amu i)) (fun i_1 j => ∑ p ∈ range (nn s), Cp s i p i_1 * KC s i p j) (y i) ≤ ∑ i ∈ range 13, quad (nb s (amu i)) (fun i_1 j => ∑ c ∈ range 2, ∑ a ∈ range (nb s (amu i)), (if a < ngg s c (amu i) then -1 else 1) * (xf s c (amu i) a i_1 * xf s c (amu i) a j)) (y i)
  simp only [KC, conjq, amu_eq, P] at k
  --> k : (∑ i ∈ range 13, quad (nn s) (KH s) fun p => if mu s p = i then OO (orb s p) u else 0) ≤ ∑ i ∈ range 13, quad (nb s (am i)) (fun i_1 j => ∑ c ∈ range 2, ∑ a ∈ range (nb s (am i)), (if a < ngg s c (am i) then -1 else 1) * (xf s c (am i) a i_1 * xf s c (am i) a j)) (y i)
  refine le_trans (le_of_eq ?_) (k.trans (le_trans (le_of_eq ?_) ((sum_le_sum fun c (m : c ∈ range 2) => C c (mem_range.1 m)).trans_eq ?_)))
  --> ⊢ … = ∑ i ∈ range 13, quad (nn s) (KH s) fun p => if mu s p = i then OO (orb s p) u else 0
  · unfold quad; symm; rw [← sum_comm_cycle]; refine sum_congr rfl fun p hp => sum_congr rfl fun q hq => ?_
    --> p : ℕ;  hp : p ∈ range (nn s);  q : ℕ;  hq : q ∈ range (nn s)
    --> ⊢ ∑ z ∈ range 13, (fun p => if mu s p = z then OO (orb s p) u else 0) p * KH s p q * (fun p => if mu s p = z then OO (orb s p) u else 0) q = (fun p => OO (orb s p) u) p * KH s p q * (fun p => OO (orb s p) u) q
    rcases K p (mem_range.1 hp) q (mem_range.1 hq) with k|k <;> simp [k, mu13 e (by omega) (mem_range.1 hq)]
  --> ⊢ ∑ i ∈ range 13, quad (nb s (am i)) (fun i_1 j => ∑ c ∈ range 2, ∑ a ∈ range (nb s (am i)), (if a < ngg s c (am i) then -1 else 1) * (xf s c (am i) a i_1 * xf s c (am i) a j)) (y i) = ∑ i ∈ range 2, ∑ μ ∈ range 13, ∑ i_1 ∈ range (nb s (am μ)), (if i_1 < ngg s i (am μ) then -1 else 1) * OO (bo (ba s) (bz s) (nb s) μ (xf s i (am μ) i_1)) u ^ 2
  · rw [sum_comm]; simp only [quad_sum, quad_mul, quad_outer, B, Nat.cast_one, sq]
    rfl
  --> ⊢ ∑ i ∈ range 2, QQ (cC i) (cT s i) (cB s i) (cZ s i) u u = form₁ (vv (↑s + 4)) u u + kap s ^ 2 / 2 * OO u u
  · simp [sum_range_succ, form_vv _ hu hu, QQ, cC, cT, cB, cZ]; /-> ⊢ th s * TT u u + th s * kap s ^ 2 / 2 * OO u u + ((1 - th s) * TT u u + (1 - th s) * kap s ^ 2 / 2 * OO u u) - (7 * BB (-1.227) u u + (↑s + 4) * BB 2.148 u u) = TT u u - 7 * BB (-1.227) u u - (↑s + 4) * BB 2.148 u u + kap s ^ 2 / 2 * OO u u -/ ring
end W
end
end

-- Module Fk
section
noncomputable section
namespace W
open QM Finset Numerics
open QM.SpinOrbitals (δ)
local notation "⟪" a ", " b "⟫" => inner ℝ a b

def PS {α : Type} (s : Finset α) (A : α → α → ℝ) : Prop := ∀ x : α → ℝ, 0 ≤ ∑ i ∈ s, ∑ j ∈ s, x i * A i j * x j
def tr2 {α : Type} (s : Finset α) (A B : α → α → ℝ) : ℝ := ∑ i ∈ s, ∑ j ∈ s, A i j * B i j
theorem tr2_nonneg {α : Type} {s : Finset α} {A B : α → α → ℝ} (hA : PS s A) (hB : PS s B) (h : ∀ i j, B i j = B j i) : 0 ≤ tr2 s A B := by
  classical
  have P : (Matrix.of fun i j : s => B i j).PosSemidef := by
    refine .of_dotProduct_mulVec_nonneg (by ext i j; simp [h i j]) fun x => ?_
    --> x : ↥s → ℝ  ⊢ 0 ≤ star x ⬝ᵥ (Matrix.of fun i j => B ↑i ↑j).mulVec x
    have := hB fun i => if h : i ∈ s then x ⟨i,h⟩ else 0
    --> this : 0 ≤ ∑ i ∈ s, ∑ j ∈ s, (if h : i ∈ s then x ⟨i, h⟩ else 0) * B i j * if h : j ∈ s then x ⟨j, h⟩ else 0
    simp only [← sum_coe_sort s] at this
    --> this : 0 ≤ ∑ i, ∑ i_1, (if h : ↑i ∈ s then x ⟨↑i, h⟩ else 0) * B ↑i ↑i_1 * if h : ↑i_1 ∈ s then x ⟨↑i_1, h⟩ else 0
    simpa [dotProduct, Matrix.mulVec, mul_sum, mul_assoc] using this
  obtain ⟨m,v,hv⟩ := Matrix.posSemidef_iff_eq_sum_vecMulVec.1 P
  --> m : ℕ;  v : Fin m → ↥s → ℝ
  --> hv : (Matrix.of fun i j => B ↑i ↑j) = ∑ i, Matrix.vecMulVec (v i) (star (v i))
  have e (i j : s) : B i j = ∑ k, v k i * v k j := by
    simpa [Matrix.sum_apply, Matrix.vecMulVec] using congrFun₂ hv i j
  simp only [tr2, ← sum_coe_sort s, e, mul_sum]
  --> ⊢ 0 ≤ ∑ x, ∑ x_1, ∑ i, A ↑x ↑x_1 * (v i x * v i x_1)
  rw [sum_comm_cycle]
  --> ⊢ 0 ≤ ∑ z, ∑ x, ∑ y, A ↑x ↑y * (v z x * v z y)
  refine sum_nonneg fun k _ => ?_
  --> k : Fin m;  x✝ : k ∈ univ  ⊢ 0 ≤ ∑ x, ∑ y, A ↑x ↑y * (v k x * v k y)
  have := hA fun i => if h : i ∈ s then v k ⟨i,h⟩ else 0
  --> this : 0 ≤ ∑ i ∈ s, ∑ j ∈ s, (if h : i ∈ s then v k ⟨i, h⟩ else 0) * A i j * if h : j ∈ s then v k ⟨j, h⟩ else 0
  simp only [← sum_coe_sort s] at this
  --> this : 0 ≤ ∑ i, ∑ i_1, (if h : ↑i ∈ s then v k ⟨↑i, h⟩ else 0) * A ↑i ↑i_1 * if h : ↑i_1 ∈ s then v k ⟨↑i_1, h⟩ else 0
  refine this.trans_eq (sum_congr rfl fun i _ => sum_congr rfl fun j _ => ?_)
  --> i : ↥s;  x✝¹ : i ∈ univ;  j : ↥s;  x✝ : j ∈ univ
  --> ⊢ ((if h : ↑i ∈ s then v k ⟨↑i, h⟩ else 0) * A ↑i ↑j * if h : ↑j ∈ s then v k ⟨↑j, h⟩ else 0) = A ↑i ↑j * (v k i * v k j)
  simp; /-> ⊢ v k i * A ↑i ↑j * v k j = A ↑i ↑j * (v k i * v k j) -/ ring
def Gr {α : Type} (B : α → α → ℝ) : Prop := ∀ s A, PS s A → 0 ≤ tr2 s A B
theorem Gr.add {α : Type} {A B : α → α → ℝ} (a : Gr A) (b : Gr B) : Gr fun i j => A i j + B i j := fun s M h => by
  --> ⊢ 0 ≤ tr2 s M fun i j => A i j + B i j
  simpa only [tr2, mul_add, sum_add_distrib] using add_nonneg (a s M h) (b s M h)
theorem Gr.sum2 {α : Type} {A : Fin 2 → α → α → ℝ} (a : ∀ s, Gr (A s)) : Gr fun i j => ∑ s, A s i j := by
  simpa only [Fin.sum_univ_two] using (a 0).add (a 1)
theorem Gr.eq {α : Type} {A B : α → α → ℝ} (a : Gr A) (h : ∀ i j, B i j = A i j) : Gr B := by rwa [funext₂ h]
theorem gr_form {α V : Type} [AddCommGroup V] [Module ℝ V] (B : V → V → ℝ) (hs : ∀ u v, B u v = B v u)
    (ha : ∀ u v w, B u (v+w) = B u v + B u w) (hm : ∀ u (t : ℝ) v, B u (t • v) = t * B u v) (hp : ∀ u, 0 ≤ B u u) (v : α → V) :
    Gr fun i j => B (v i) (v j) := fun s A h => tr2_nonneg h (fun x => by
  --> ⊢ 0 ≤ ∑ i ∈ s, ∑ j ∈ s, x i * B (v i) (v j) * x j
  have e (u) : B u (∑ i ∈ s, x i • v i) = ∑ i ∈ s, x i * B (v i) u := by
    refine (map_sum (AddMonoidHom.mk' (B u) (ha u)) _ _).trans ?_
    --> ⊢ ∑ x_1 ∈ s, (AddMonoidHom.mk' (B u) ⋯) (x x_1 • v x_1) = ∑ i ∈ s, x i * B (v i) u
    simp [hm, hs u (v _)]
  refine (hp (∑ i ∈ s, x i • v i)).trans_eq ?_
  --> ⊢ B (∑ i ∈ s, x i • v i) (∑ i ∈ s, x i • v i) = ∑ i ∈ s, ∑ j ∈ s, x i * B (v i) (v j) * x j
  simp only [e, mul_sum]
  --> ⊢ ∑ x_1 ∈ s, ∑ i ∈ s, x x_1 * (x i * B (v i) (v x_1)) = ∑ i ∈ s, ∑ j ∈ s, x i * B (v i) (v j) * x j
  exact sum_congr rfl fun i _ => sum_congr rfl fun j _ => by rw [hs]; ring) fun _ _ => hs _ _

abbrev VV := Fock × Fock
def ip (u v : VV) : ℝ := ⟪u.1, v.1⟫ + ⟪u.2, v.2⟫
theorem ip_comm (u v) : ip u v = ip v u := by simp [ip, real_inner_comm]
@[simp] theorem ip_add (u v w) : ip u (v+w) = ip u v + ip u w := by simp [ip, inner_add_right]; ring
@[simp] theorem ip_smul (u v) (t : ℝ) : ip u (t • v) = t * ip u v := by simp [ip, inner_smul_right]; ring
@[simp] theorem ip_neg (u v) : ip u (-v) = -ip u v := by simp [ip]; ring
@[simp] theorem ip_sub (u v w) : ip u (v-w) = ip u v - ip u w := by simp [sub_eq_add_neg]
@[simp] theorem add_ip (u v w) : ip (v+w) u = ip v u + ip w u := by simp [ip_comm _ u]
@[simp] theorem sub_ip (u v w) : ip (v-w) u = ip v u - ip w u := by simp [ip_comm _ u]
@[simp] theorem neg_ip (u v) : ip (-v) u = -ip v u := by simp [ip_comm _ u]
@[simp] theorem smul_ip (u v) (t : ℝ) : ip (t • v) u = t * ip v u := by simp [ip_comm _ u]
theorem gr {α : Type} (v : α → VV) : Gr fun i j => ip (v i) (v j) :=
  gr_form ip ip_comm ip_add (by simp) (fun _ => add_nonneg real_inner_self_nonneg real_inner_self_nonneg) v

structure CAR (n : ℕ) where
  Ψ : VV
  (a c : Fin 2 → ℕ → Module.End ℝ VV)
  N : Module.End ℝ VV
  one : ip Ψ Ψ = 1
  adj s p u v : ip (c s p u) v = ip u (a s p v)
  aa s t p q u : a s p (a t q u) = -a t q (a s p u)
  ac s t p q u : a s p (c t q u) = (δ s t * δ p q) • u - c t q (a s p u)
  Ns u v : ip u (N v) = ip v (N u)
  N0 : N Ψ = (9:ℝ) • Ψ
  Na s p : N (a s p Ψ) = (8:ℝ) • a s p Ψ
  Nc s p : N (c s p Ψ) = (10:ℝ) • c s p Ψ
  le u : ∑ b ∈ range n, ∑ s, ip (a s b u) (a s b u) ≤ ip u (N u)

def og (γ : ℕ → ℕ → ℝ) (G : ℕ × ℕ → ℕ × ℕ → ℝ) : Option (ℕ × ℕ) → Option (ℕ × ℕ) → ℝ
  | none, none => 1
  | some x, none => γ x.1 x.2
  | none, some x => γ x.1 x.2
  | some x, some y => G x y
namespace CAR
variable {n : ℕ} (m : CAR n)
def γ (p q : ℕ) := ∑ s, ip (m.a s p m.Ψ) (m.a s q m.Ψ)
def Γ (p q r u : ℕ) := ∑ s, ∑ t, ip (m.a t q (m.a s p m.Ψ)) (m.a t u (m.a s r m.Ψ))
theorem adj' (s p u v) : ip v (m.c s p u) = ip (m.a s p v) u := by rw [ip_comm, m.adj, ip_comm]
theorem γc (p q) : m.γ p q = m.γ q p := by simp only [γ, ip_comm]
theorem Γs (p q r u) : m.Γ q p u r = m.Γ p q r u := by
  rw [Γ, sum_comm]; refine sum_congr rfl fun s _ => sum_congr rfl fun t _ => ?_
  --> s : Fin 2;  x✝¹ : s ∈ univ;  t : Fin 2;  x✝ : t ∈ univ
  --> ⊢ ip ((m.a s p) ((m.a t q) m.Ψ)) ((m.a s r) ((m.a t u) m.Ψ)) = ip ((m.a t q) ((m.a s p) m.Ψ)) ((m.a t u) ((m.a s r) m.Ψ))
  rw [m.aa s t p, m.aa s t r]; /-> ⊢ ip (-(m.a t q) ((m.a s p) m.Ψ)) (-(m.a t u) ((m.a s r) m.Ψ)) = … -/ simp
theorem d00 : δ (0:Fin 2) (0:Fin 2) = 1 := by simp [δ]
theorem d01 : δ (0:Fin 2) (1:Fin 2) = 0 := by simp [δ]
theorem d10 : δ (1:Fin 2) (0:Fin 2) = 0 := by simp [δ]
theorem d11 : δ (1:Fin 2) (1:Fin 2) = 1 := by simp [δ]
theorem Γx (p q r u) : m.Γ p q r u = -∑ s, ∑ t, ip (m.a t q (m.a s p m.Ψ)) (m.a s r (m.a t u m.Ψ)) := by
  simp only [Γ, ← sum_neg_distrib]; refine sum_congr rfl fun s _ => sum_congr rfl fun t _ => ?_
  --> s : Fin 2;  x✝¹ : s ∈ univ;  t : Fin 2;  x✝ : t ∈ univ
  --> ⊢ ip ((m.a t q) ((m.a s p) m.Ψ)) ((m.a t u) ((m.a s r) m.Ψ)) = -…
  rw [m.aa s t r]; /-> ⊢ … = -ip ((m.a t q) ((m.a s p) m.Ψ)) (-(m.a t u) ((m.a s r) m.Ψ)) -/ simp
theorem cc (s t p q u v) : ip (m.c s p u) (m.c t q v) = δ s t * δ p q * ip u v - ip (m.a t q u) (m.a s p v) := by
  simp [m.adj, m.ac]; /-> ⊢ ip u ((m.c t q) ((m.a s p) v)) = ip ((m.a t q) u) ((m.a s p) v) -/ rw [m.adj']
macro "car" m:ident : tactic => `(tactic| (simp only [γ, Γ, Fin.sum_univ_two, CAR.ac $m, CAR.one $m, cc, d00, d01, d10, d11, ip_add, add_ip, ip_sub, sub_ip, ip_smul, smul_ip, map_sub, map_smul] <;> (try simp only [CAR.adj $m, adj']) <;> (try simp only [ip_comm, SpinOrbitals.δ_comm]) <;> ring1))
theorem gP : Gr m.γ := Gr.sum2 fun s => gr _
theorem gH : Gr fun p q => 2 * δ p q - m.γ p q := (Gr.sum2 fun s => gr fun p => m.c s p m.Ψ).eq fun p q => by car m
theorem gD (b) : Gr fun p q => m.Γ p b q b := Gr.sum2 fun s => Gr.sum2 fun t => gr _
theorem g1 : Gr (og m.γ fun x y => δ x.2 y.2 * m.γ x.1 y.1 + m.Γ x.1 y.2 x.2 y.1) :=
  (gr fun o : Option (ℕ × ℕ) => o.elim m.Ψ fun x => ∑ s, m.c s x.2 (m.a s x.1 m.Ψ)).eq (by
    --> ⊢ ∀ (i j : Option (ℕ × ℕ)), og m.γ (fun x y => δ x.2 y.2 * m.γ x.1 y.1 + m.Γ x.1 y.2 x.2 y.1) i j = ip (i.elim m.Ψ fun x => ∑ s, (m.c s x.2) ((m.a s x.1) m.Ψ)) (j.elim m.Ψ fun x => ∑ s, (m.c s x.2) ((m.a s x.1) m.Ψ))
    rintro (_|x) (_|y) <;> simp only [og, Option.elim, Γx] <;> car m)
theorem g3 : Gr fun x y : ℕ × ℕ => 3 * (δ x.2 y.2 * m.γ x.1 y.1) - 2 * m.Γ x.1 y.2 y.1 x.2 - m.Γ x.1 y.2 x.2 y.1 := by
  have h := (gr fun x : ℕ × ℕ => m.c 0 x.2 (m.a 1 x.1 m.Ψ)).add (gr fun x => m.c 1 x.2 (m.a 0 x.1 m.Ψ))
  --> h : Gr fun i j => ip ((m.c 0 i.2) ((m.a 1 i.1) m.Ψ)) ((m.c 0 j.2) ((m.a 1 j.1) m.Ψ)) + ip ((m.c 1 i.2) ((m.a 0 i.1) m.Ψ)) ((m.c 1 j.2) ((m.a 0 j.1) m.Ψ))
  refine ((h.add h).add (gr fun x => m.c 0 x.2 (m.a 0 x.1 m.Ψ) - m.c 1 x.2 (m.a 1 x.1 m.Ψ))).eq fun x y => ?_
  --> x y : ℕ × ℕ
  --> ⊢ … = ip ((m.c 0 x.2) ((m.a 1 x.1) m.Ψ)) ((m.c 0 y.2) ((m.a 1 y.1) m.Ψ)) + ip ((m.c 1 x.2) ((m.a 0 x.1) m.Ψ)) ((m.c 1 y.2) ((m.a 0 y.1) m.Ψ)) + (ip ((m.c 0 x.2) ((m.a 1 x.1) m.Ψ)) ((m.c 0 y.2) ((m.a 1 y.1) m.Ψ)) + ip ((m.c 1 x.2) ((m.a 0 x.1) m.Ψ)) ((m.c 1 y.2) ((m.a 0 y.1) m.Ψ))) + ip ((m.c 0 x.2) ((m.a 0 x.1) m.Ψ) - (m.c 1 x.2) ((m.a 1 x.1) m.Ψ)) ((m.c 0 y.2) ((m.a 0 y.1) m.Ψ) - (m.c 1 y.2) ((m.a 1 y.1) m.Ψ))
  rw [m.Γx _ _ x.2]; /-> ⊢ … - -∑ s, ∑ t, ip ((m.a t y.2) ((m.a s x.1) m.Ψ)) ((m.a s x.2) ((m.a t y.1) m.Ψ)) = … -/ car m
theorem gQ : Gr fun x y : ℕ × ℕ => δ x.1 y.1 * (4 * δ x.2 y.2 - 2 * m.γ x.2 y.2) - δ x.1 y.2 * (2 * δ x.2 y.1 - m.γ x.2 y.1)
    - 2 * (δ x.2 y.2 * m.γ x.1 y.1) + δ x.2 y.1 * m.γ x.1 y.2 + m.Γ x.1 x.2 y.1 y.2 :=
  (Gr.sum2 fun s => Gr.sum2 fun t => gr fun x : ℕ × ℕ => m.c s x.1 (m.c t x.2 m.Ψ)).eq fun x y => by car m
theorem out (v : ℕ → VV) : Gr fun p q => ip (v p) (m.N (v q)) - ∑ b ∈ range n, ∑ s, ip (m.a s b (v p)) (m.a s b (v q)) :=
  gr_form (fun u v => ip u (m.N v) - ∑ b ∈ range n, ∑ s, ip (m.a s b u) (m.a s b v))
    (fun u v => by rw [m.Ns]; simp only [ip_comm]) (fun u v w => by simp only [map_add, ip_add, sum_add_distrib]; /-> ⊢ ip u (m.N v) + ip u (m.N w) - (∑ x ∈ range n, ∑ x_1, ip ((m.a x_1 x) u) ((m.a x_1 x) v) + ∑ x ∈ range n, ∑ x_1, ip ((m.a x_1 x) u) ((m.a x_1 x) w)) = ip u (m.N v) - ∑ x ∈ range n, ∑ x_1, ip ((m.a x_1 x) u) ((m.a x_1 x) v) + (ip u (m.N w) - ∑ x ∈ range n, ∑ x_1, ip ((m.a x_1 x) u) ((m.a x_1 x) w)) -/ ring)
    (fun u t v => by simp only [map_smul, ip_smul, ← mul_sum]; ring) (fun u => sub_nonneg.2 (m.le u)) v
theorem gX : Gr fun p q => 8 * m.γ p q - ∑ b ∈ range n, m.Γ p b q b :=
  (Gr.sum2 fun s => m.out fun p => m.a s p m.Ψ).eq fun p q => by
    --> ⊢ 8 * m.γ p q - ∑ b ∈ range n, m.Γ p b q b = ∑ s, (ip ((m.a s p) m.Ψ) (m.N ((m.a s q) m.Ψ)) - ∑ b ∈ range n, ∑ s_1, ip ((m.a s_1 b) ((m.a s p) m.Ψ)) ((m.a s_1 b) ((m.a s q) m.Ψ)))
    simp only [γ, Γ, m.Na, ip_smul, Fin.sum_univ_two, sum_add_distrib]; ring
theorem gT : ∑ b ∈ range n, m.γ b b ≤ 9 := by
  simpa only [m.N0, ip_smul, m.one, mul_one, γ] using m.le m.Ψ
theorem gY (A) (h : psd n A) : 0 ≤ tr2 (range n) A fun p q => δ p q * (18 - 2 * ∑ b ∈ range n, m.γ b b) - 8 * m.γ p q + ∑ b ∈ range n, m.Γ p b q b := by
  refine (Gr.sum2 (fun s => m.out fun p => m.c s p m.Ψ) _ A h).trans_eq (sum_congr rfl fun p hp => sum_congr rfl fun q hq => congrArg _ ?_)
  --> p : ℕ;  hp : p ∈ range n;  q : ℕ;  hq : q ∈ range n
  --> ⊢ (fun i j => ∑ s, (ip ((m.c s i) m.Ψ) (m.N ((m.c s j) m.Ψ)) - ∑ b ∈ range n, ∑ s_1, ip ((m.a s_1 b) ((m.c s i) m.Ψ)) ((m.a s_1 b) ((m.c s j) m.Ψ)))) p q = (fun p q => …) p q
  have e (b) : ∑ s, ∑ t, ip (m.a t b (m.c s p m.Ψ)) (m.a t b (m.c s q m.Ψ)) = δ b p * (2 * δ b q - m.γ b q) - δ b q * m.γ p b + 2 * δ p q * m.γ b b - m.Γ p b q b := by
    rw [← m.Γs]; /-> ⊢ … = … - m.Γ b p b q -/ car m
  have f : ∑ s, ip (m.c s p m.Ψ) (m.c s q m.Ψ) = 2 * δ p q - m.γ p q := by car m
  simp only [sum_sub_distrib]; rw [sum_comm]
  --> ⊢ ∑ x, ip ((m.c x p) m.Ψ) (m.N ((m.c x q) m.Ψ)) - ∑ y ∈ range n, ∑ x, ∑ s, ip ((m.a s y) ((m.c x p) m.Ψ)) ((m.a s y) ((m.c x q) m.Ψ)) = …
  simp only [e, m.Nc, ip_smul, sum_sub_distrib, sum_add_distrib, ← mul_sum, f]
  --> ⊢ 10 * (2 * δ p q - m.γ p q) - (∑ x ∈ range n, δ x p * (2 * δ x q - m.γ x q) - ∑ x ∈ range n, δ x q * m.γ p x + 2 * δ p q * ∑ i ∈ range n, m.γ i i - ∑ x ∈ range n, m.Γ p x q x) = δ p q * (18 - 2 * ∑ i ∈ range n, m.γ i i) - 8 * m.γ p q + ∑ x ∈ range n, m.Γ p x q x
  simp only [δ, ite_mul, one_mul, zero_mul, sum_ite_eq', hp, hq, if_true]
  --> ⊢ 10 * ((2 * if p = q then 1 else 0) - m.γ p q) - ((2 * if p = q then 1 else 0) - m.γ p q - m.γ p q + (2 * if p = q then 1 else 0) * ∑ i ∈ range n, m.γ i i - ∑ x ∈ range n, m.Γ p x q x) = (if p = q then 18 - 2 * ∑ i ∈ range n, m.γ i i else 0) - 8 * m.γ p q + ∑ x ∈ range n, m.Γ p x q x
  split_ifs <;> ring
end CAR

structure Mir (n : ℕ) (r : ℕ → ℕ) : Prop where
  inv : ∀ p, r (r p) = p
  lt : ∀ p < n, r p < n
theorem Mir.sum {n r} (h : Mir n r) (f : ℕ → ℝ) : ∑ p ∈ range n, f (r p) = ∑ p ∈ range n, f p :=
  sum_nbij' r r (by simpa using h.lt) (by simpa using h.lt) (by simp [h.inv]) (by simp [h.inv]) (by simp)
def cx (A B : Module.End ℝ Fock) : Module.End ℝ VV :=
  (1/2:ℝ) • ((A+B).coprod (B-A)).prod ((A-B).coprod (A+B))
theorem cx_ap (A B u) : cx A B u = ((1/2:ℝ) • (A u.1 + B u.1 + (B u.2 - A u.2)), (1/2:ℝ) • (A u.1 - B u.1 + (A u.2 + B u.2))) := rfl
def ix (s : Fin 2) (p : ℕ) := 2*p+s.val
theorem δix (s t p q) : δ (ix s p) (ix t q) = δ s t * δ p q := by
  have := s.2; have := t.2; unfold δ ix; /-> this✝ : ↑s < 2;  this : ↑t < 2  ⊢ (if 2 * p + ↑s = 2 * q + ↑t then 1 else 0) = (if ↑s = ↑t then 1 else 0) * if p = q then 1 else 0 -/ grind
theorem ixm (s p) : ix s p % 2 = s := by unfold ix; omega
theorem ixd (s p) : ix s p / 2 = p := by unfold ix; omega
macro "inn" : tactic => `(tactic| simp only [ip, cx_ap, map_add, map_sub, map_smul, map_zero, inner_zero_left, inner_zero_right, inner_add_left, inner_add_right, inner_sub_left, inner_sub_right, real_inner_smul_left, real_inner_smul_right])
def mkCAR {n r} (h : Mir n r) (m : SpinOrbitals (· % 2) (spinCount 9 5)) : CAR n where
  Ψ := (m.Ψ, 0)
  a s p := cx (m.a (ix s p)) (m.a (ix s (r p)))
  c s p := cx (m.c (ix s (r p))) (m.c (ix s p))
  N := (m.total 0 + m.total 1).prodMap (m.total 0 + m.total 1)
  one := by simp only [ip, m.normal, inner_zero_left, add_zero]
  adj s p u v := by inn; simp only [m.adjoint]; ring
  aa s t p q u := by
    --> ⊢ (cx (m.a (ix s p)) (m.a (ix s (r p)))) ((cx (m.a (ix t q)) (m.a (ix t (r q)))) u) = -(cx (m.a (ix t q)) (m.a (ix t (r q)))) ((cx (m.a (ix s p)) (m.a (ix s (r p)))) u)
    inn; simp only [Prod.neg_mk, m.aa (ix s p) (ix t q), m.aa (ix s (r p)) (ix t q), m.aa (ix s p) (ix t (r q)), m.aa (ix s (r p)) (ix t (r q))]
    congr 1 <;> module
  ac s t p q u := by
    --> ⊢ (cx (m.a (ix s p)) (m.a (ix s (r p)))) ((cx (m.c (ix t (r q))) (m.c (ix t q))) u) = (δ ↑s ↑t * δ p q) • u - (cx (m.c (ix t (r q))) (m.c (ix t q))) ((cx (m.a (ix s p)) (m.a (ix s (r p)))) u)
    have a : δ (r p) (r q) = δ p q := by have := h.inv p; have := h.inv q; unfold δ; /-> this✝ : r (r p) = p;  this : r (r q) = q  ⊢ (if r p = r q then 1 else 0) = if p = q then 1 else 0 -/ grind
    have b : δ (r p) q = δ p (r q) := by have := h.inv p; have := h.inv q; unfold δ; /-> this✝ : r (r p) = p;  this : r (r q) = q  ⊢ (if r p = q then 1 else 0) = if p = r q then 1 else 0 -/ grind
    inn; refine Prod.ext ?_ ?_ <;> simp only [m.ac, δix, a, b, Prod.fst_sub, Prod.snd_sub, Prod.smul_fst, Prod.smul_snd] <;> module
  Ns u v := by rw [ip_comm v]; /-> ⊢ ip u ((LinearMap.prodMap (m.total 0 + m.total 1) (m.total 0 + m.total 1)) v) = ip ((LinearMap.prodMap (m.total 0 + m.total 1) (m.total 0 + m.total 1)) u) v -/ simp [ip, inner_add_left, inner_add_right, m.total_symm]
  N0 := by simp [m.total_Ψ, spinCount]; /-> ⊢ 5 • m.Ψ + 4 • m.Ψ = 9 • m.Ψ -/ module
  Na s p := by fin_cases s <;> simp [cx_ap, m.total_a, m.total_Ψ, spinCount, ixm, δ] <;> constructor <;> module
  Nc s p := by fin_cases s <;> simp [cx_ap, m.total_c, m.total_Ψ, spinCount, ixm, δ] <;> constructor <;> module
  le u := by
    --> ⊢ ∑ b ∈ range n, ∑ s, ip ((cx (m.a (ix s b)) (m.a (ix s (r b)))) u) ((cx (m.a (ix s b)) (m.a (ix s (r b)))) u) ≤ ip u ((LinearMap.prodMap (m.total 0 + m.total 1) (m.total 0 + m.total 1)) u)
    have e (s) (v) : ∑ b ∈ range n, ⟪m.a (ix s b) v, m.a (ix s b) v⟫ ≤ ⟪v, m.total s v⟫ := by
      have := m.le_total s ((range n).image (ix s)) v (by simp [ixm])
      --> this : ∑ p ∈ image (ix s) (range n), ⟪(m.a p) v, (m.a p) v⟫ ≤ ⟪v, (m.total ↑s) v⟫
      rwa [sum_image (by intro a _ b _; unfold ix; omega)] at this
    let F (b) := ∑ s, ((⟪m.a (ix s b) u.1, m.a (ix s b) u.1⟫ + ⟪m.a (ix s b) u.2, m.a (ix s b) u.2⟫))
    let G (b) := ∑ s, ⟪m.a (ix s b) u.1, m.a (ix s (r b)) u.2⟫
    calc _ = ∑ b ∈ range n, ((F b + F (r b))/2 + (G b - G (r b))) := sum_congr rfl fun b _ => by
            --> b : ℕ;  x✝ : b ∈ range n  ⊢ … = (F b + F (r b)) / 2 + (G b - G (r b))
            simp only [F, G, Fin.sum_univ_two, h.inv]; inn; simp only [real_inner_comm]; ring
      _ = ∑ b ∈ range n, F b := by simp only [sum_add_distrib, ← sum_div, sum_sub_distrib, h.sum F, h.sum G]; /-> ⊢ (∑ x ∈ range n, F x + ∑ x ∈ range n, F x) / 2 + (∑ x ∈ range n, G x - ∑ x ∈ range n, G x) = ∑ x ∈ range n, F x -/ ring
      _ ≤ _ := by
        have := add_le_add (add_le_add (e 0 u.1) (e 0 u.2)) (add_le_add (e 1 u.1) (e 1 u.2))
        --> this : ∑ b ∈ range n, ⟪(m.a (ix 0 b)) u.1, (m.a (ix 0 b)) u.1⟫ + ∑ b ∈ range n, ⟪(m.a (ix 0 b)) u.2, (m.a (ix 0 b)) u.2⟫ + (∑ b ∈ range n, ⟪(m.a (ix 1 b)) u.1, (m.a (ix 1 b)) u.1⟫ + ∑ b ∈ range n, ⟪(m.a (ix 1 b)) u.2, (m.a (ix 1 b)) u.2⟫) ≤ ⟪u.1, (m.total ↑0) u.1⟫ + ⟪u.2, (m.total ↑0) u.2⟫ + (⟪u.1, (m.total ↑1) u.1⟫ + ⟪u.2, (m.total ↑1) u.2⟫)
        simp only [F, Fin.sum_univ_two, sum_add_distrib, ip, LinearMap.prodMap_apply, LinearMap.add_apply, inner_add_right, Fin.val_zero, Fin.val_one] at this ⊢
        --> this : … ≤ ⟪u.1, (m.total 0) u.1⟫ + ⟪u.2, (m.total 0) u.2⟫ + (⟪u.1, (m.total 1) u.1⟫ + ⟪u.2, (m.total 1) u.2⟫)
        --> ⊢ ∑ x ∈ range n, ⟪(m.a (ix 0 x)) u.1, (m.a (ix 0 x)) u.1⟫ + ∑ x ∈ range n, ⟪(m.a (ix 1 x)) u.1, (m.a (ix 1 x)) u.1⟫ + (∑ x ∈ range n, ⟪(m.a (ix 0 x)) u.2, (m.a (ix 0 x)) u.2⟫ + ∑ x ∈ range n, ⟪(m.a (ix 1 x)) u.2, (m.a (ix 1 x)) u.2⟫) ≤ ⟪u.1, (m.total 0) u.1⟫ + ⟪u.1, (m.total 1) u.1⟫ + (⟪u.2, (m.total 0) u.2⟫ + ⟪u.2, (m.total 1) u.2⟫)
        linarith

def zc (r : ℕ → ℕ) (w : ℕ → ℕ → ℝ) (p q : ℕ) : ℝ := (w p q + w p (r q) + w (r p) q - w (r p) (r q))/2
def zz (r : ℕ → ℕ) (G : ℕ → ℕ → ℕ → ℕ → ℝ) (p q s t : ℕ) := zc r (fun a b => zc r (G a b) s t) p q
theorem exists_car {n r} (h : Mir n r) {ψ : Config 9 → ℝ} (hP : Pauli 5 ψ) (hψ : Rapid ψ) (h1 : ∫ x, ψ x ^ 2 = 1)
    {f : ℕ → Space → ℝ} (hf : ∀ p, Rapid (f p)) (ho : ∀ p < n, ∀ q < n, ∫ y, f p y * f q y = δ p q) :
    ∃ m : CAR n, (∀ p < n, ∀ q < n, m.γ p q = ∑ s ∈ range 2, (spinRdm₁ 5 ψ s (f p) (f q) + spinRdm₁ 5 ψ s (f (r p)) (f (r q)))/2) ∧
      ∀ p < n, ∀ q < n, ∀ u < n, ∀ v < n, m.Γ p q u v = ∑ s ∈ range 2, ∑ t ∈ range 2,
        (zz r (fun a b c d => spinRdm₂ 5 ψ s t (f a) (f b) (f c) (f d)) p q u v + zz r (fun a b c d => spinRdm₂ 5 ψ s t (f a) (f b) (f c) (f d)) (r p) (r q) (r u) (r v))/2 := by
  obtain ⟨m,a,b⟩ := exists_spinOrbitals (n := 2*n) (· % 2) (f := fun p => f (p/2)) (by norm_num) hP hψ h1 (fun _ _ => hf _)
    (psd_congr (A := fun _ _ => 0) (by simp [psd]) fun p hp q hq => by rw [ho _ (by omega) _ (by omega)]; unfold δ; /-> p : ℕ;  hp : p < 2 * n;  q : ℕ;  hq : q < 2 * n  ⊢ 0 = (if p = q then 1 else 0) - (if p % 2 = q % 2 then 1 else 0) * if p / 2 = q / 2 then 1 else 0 -/ grind)
  --> m : SpinOrbitals (fun x => x % 2) (spinCount 9 5)
  --> a : ∀ p < 2 * n, ∀ q < 2 * n, p % 2 = q % 2 → m.γ p q = spinRdm₁ 5 ψ (p % 2) (f (p / 2)) (f (q / 2))
  --> b : ∀ p < 2 * n, ∀ q < 2 * n, ∀ r < 2 * n, ∀ s < 2 * n, p % 2 = r % 2 → q % 2 = s % 2 → m.Γ p q r s = spinRdm₂ 5 ψ (p % 2) (q % 2) (f (p / 2)) (f (q / 2)) (f (r / 2)) (f (s / 2))
  have l (s) {p} (hp : p < n) : ix s p < 2*n := by unfold ix; /-> ⊢ 2 * p + ↑s < 2 * n -/ omega
  have a' (s p q) (hp : p<n) (hq : q<n) := a _ (l s hp) _ (l s hq) (by simp [ixm])
  --> a' : ∀ (s : Fin 2) (p q : ℕ), p < n → q < n → m.γ (ix s p) (ix s q) = spinRdm₁ 5 ψ (ix s p % 2) (f (ix s p / 2)) (f (ix s q / 2))
  have b' (s t p q u v) (hp : p<n) (hq : q<n) (hu : u<n) (hv : v<n) := b _ (l s hp) _ (l t hq) _ (l s hu) _ (l t hv) (by simp [ixm]) (by simp [ixm])
  --> b' : ∀ (s t : Fin 2) (p q u v : ℕ), p < n → q < n → u < n → v < n → m.Γ (ix s p) (ix t q) (ix s u) (ix t v) = spinRdm₂ 5 ψ (ix s p % 2) (ix t q % 2) (f (ix s p / 2)) (f (ix t q / 2)) (f (ix s u / 2)) (f (ix t v / 2))
  simp only [ixm, ixd, SpinOrbitals.γ, SpinOrbitals.Γ] at a' b'
  --> a' : ∀ (s : Fin 2) (p q : ℕ), p < n → q < n → ⟪(m.a (ix s p)) m.Ψ, (m.a (ix s q)) m.Ψ⟫ = spinRdm₁ 5 ψ (↑s) (f p) (f q)
  --> b' : ∀ (s t : Fin 2) (p q u v : ℕ), p < n → q < n → u < n → v < n → ⟪(m.a (ix t q)) ((m.a (ix s p)) m.Ψ), (m.a (ix t v)) ((m.a (ix s u)) m.Ψ)⟫ = spinRdm₂ 5 ψ (↑s) (↑t) (f p) (f q) (f u) (f v)
  refine ⟨mkCAR h m, fun p hp q hq => ?_, fun p hp q hq u hu v hv => ?_⟩
  --> p : ℕ;  hp : p < n;  q : ℕ;  hq : q < n
  --> ⊢ (mkCAR h m).γ p q = ∑ s ∈ range 2, (spinRdm₁ 5 ψ s (f p) (f q) + spinRdm₁ 5 ψ s (f (r p)) (f (r q))) / 2
  · rw [sum_range]; refine sum_congr rfl fun s _ => ?_
    --> s : Fin 2;  x✝ : s ∈ univ
    --> ⊢ ip (((mkCAR h m).a s p) (mkCAR h m).Ψ) (((mkCAR h m).a s q) (mkCAR h m).Ψ) = (spinRdm₁ 5 ψ (↑s) (f p) (f q) + spinRdm₁ 5 ψ (↑s) (f (r p)) (f (r q))) / 2
    simp only [mkCAR]; inn; simp only [a', hp, hq, h.lt]; ring
  --> p : ℕ;  hp : p < n;  q : ℕ;  hq : q < n;  u : ℕ;  hu : u < n;  v : ℕ;  hv : v < n
  --> ⊢ (mkCAR h m).Γ p q u v = …
  · simp only [sum_range]; refine sum_congr rfl fun s _ => sum_congr rfl fun t _ => ?_
    --> s : Fin 2;  x✝¹ : s ∈ univ;  t : Fin 2;  x✝ : t ∈ univ
    --> ⊢ ip (((mkCAR h m).a t q) (((mkCAR h m).a s p) (mkCAR h m).Ψ)) (((mkCAR h m).a t v) (((mkCAR h m).a s u) (mkCAR h m).Ψ)) = (zz r (fun a b c d => spinRdm₂ 5 ψ (↑s) (↑t) (f a) (f b) (f c) (f d)) p q u v + zz r (fun a b c d => spinRdm₂ 5 ψ (↑s) (↑t) (f a) (f b) (f c) (f d)) (r p) (r q) (r u) (r v)) / 2
    simp only [mkCAR]; inn; simp only [b', hp, hq, hu, hv, h.lt, zz, zc, h.inv]; ring
end W
end
end

-- Module Lo
def Lo.Facts : Prop :=
  (∀ «s» : ℕ, «s» < (2 : ℕ) → (∀ «p» : ℕ, «p» < (Numerics.«nn» «s») → (((Numerics.«mir» «s» «p») < (Numerics.«nn» «s»)) ∧ (((Numerics.«mir» «s» (Numerics.«mir» «s» «p»)) = «p») ∧ (((Numerics.«mu» «s» (Numerics.«mir» «s» «p»)) = ((12 : ℕ) - (Numerics.«mu» «s» «p»))) ∧ … (the rest restates the numerics in Lean)
section
noncomputable section
namespace W
open QM Finset Numerics
open QM.SpinOrbitals (δ)
-- memo
theorem gE_eq : gE = fE := by
  funext s b c i j
  --> s b c i j : ℕ  ⊢ gE s b c i j = fE s b c i j
  have K (t) : Ea t s b c i j = fE s b c i j := by
    simp only [Ea]; split_ifs with h
    --> h : t - Eo (Er (t / 32)) 0 + Eo (Er (t / 32)) 1 < Eo (Er (t / 32)) 2 ∧ kr (Er (t / 32)) 0 = s ∧ kr (Er (t / 32)) 1 = b ∧ kr (Er (t / 32)) 2 = c ∧ kr (Er (t / 32)) 3 = i ∧ t - Eo (Er (t / 32)) 0 + Eo (Er (t / 32)) 1 = j
    --> ⊢ Et t = fE s b c i j
    · simp only [Et, if_pos h.1]; /-> ⊢ fE (kr (Er (t / 32)) 0) (kr (Er (t / 32)) 1) (kr (Er (t / 32)) 2) (kr (Er (t / 32)) 3) (t - Eo (Er (t / 32)) 0 + Eo (Er (t / 32)) 1) = fE s b c i j -/ simp only [h]
    --> h : ¬(t - Eo (Er (t / 32)) 0 + Eo (Er (t / 32)) 1 < Eo (Er (t / 32)) 2 ∧ kr (Er (t / 32)) 0 = s ∧ kr (Er (t / 32)) 1 = b ∧ kr (Er (t / 32)) 2 = c ∧ kr (Er (t / 32)) 3 = i ∧ t - Eo (Er (t / 32)) 0 + Eo (Er (t / 32)) 1 = j)
    --> ⊢ fE s b c i j = fE s b c i j
    · rfl
  exact K _
-- end memo
theorem ps_blk {α : Type} (S : Finset α) (m : ℕ) (sz : ℕ → ℕ) (M : ℕ → ℕ → ℕ → ℝ) (h : ∀ b < m, psd (sz b) (M b)) (b p : α → ℕ) :
    PS S fun i j => if b i = b j ∧ b i < m ∧ p i < sz (b i) ∧ p j < sz (b j) then M (b i) (p i) (p j) else 0 := fun x => by
  --> ⊢ 0 ≤ ∑ i ∈ S, ∑ j ∈ S, x i * (fun i j => if b i = b j ∧ b i < m ∧ p i < sz (b i) ∧ p j < sz (b j) then M (b i) (p i) (p j) else 0) i j * x j
  refine (sum_nonneg fun k (hk : k ∈ range m) => psd_reindex (h k (mem_range.1 hk)) (S.filter fun i => b i = k ∧ p i < sz k) p (by simp) x).trans_eq ?_
  --> ⊢ ∑ i ∈ range m, ∑ a ∈ S with b a = i ∧ p a < sz i, ∑ b ∈ S with b b = i ∧ p b < sz i, x a * M i (p a) (p b) * x b = …
  simp only [sum_filter]; rw [sum_comm]; refine sum_congr rfl fun i _ => ?_
  --> i : α;  x✝ : i ∈ S
  --> ⊢ (∑ x_1 ∈ range m, if b i = x_1 ∧ p i < sz x_1 then ∑ a ∈ S, if b a = x_1 ∧ p a < sz x_1 then x i * M x_1 (p i) (p a) * x a else 0 else 0) = ∑ x_1 ∈ S, (x i * if b i = b x_1 ∧ b i < m ∧ p i < sz (b i) ∧ p x_1 < sz (b x_1) then M (b i) (p i) (p x_1) else 0) * x x_1
  simp only [ite_and, sum_ite_eq, mem_range]
  --> ⊢ (if b i < m then if p i < sz (b i) then ∑ x_1 ∈ S, if b x_1 = b i then if p x_1 < sz (b i) then x i * M (b i) (p i) (p x_1) * x x_1 else 0 else 0 else 0 else 0) = ∑ x_1 ∈ S, (x i * if b i = b x_1 then if b i < m then if p i < sz (b i) then if p x_1 < sz (b x_1) then M (b i) (p i) (p x_1) else 0 else 0 else 0 else 0) * x x_1
  by_cases a : b i < m <;> by_cases c : p i < sz (b i) <;> simp [a,c]
  --> a : b i < m;  c : p i < sz (b i)
  --> ⊢ (∑ x_1 ∈ S, …) = ∑ x_1 ∈ S, if b i = b x_1 then if p x_1 < sz (b x_1) then x i * M (b i) (p i) (p x_1) * x x_1 else 0 else 0
  exact sum_congr rfl fun j _ => by clear h; /-> j : α;  x✝ : j ∈ S  ⊢ (if b j = b i then if p j < sz (b i) then x i * M (b i) (p i) (p j) * x j else 0 else 0) = if b i = b j then if p j < sz (b j) then x i * M (b i) (p i) (p j) * x j else 0 else 0 -/ grind
def S2 (n : ℕ) (f : ℕ → ℕ → ℝ) := ∑ p ∈ range n, ∑ q ∈ range n, f p q
def S4 (n : ℕ) (f : ℕ → ℕ → ℕ → ℕ → ℝ) := ∑ p ∈ range n, ∑ q ∈ range n, ∑ r ∈ range n, ∑ t ∈ range n, f p q r t
theorem S4a (n f) : S4 n f = S4 n fun p q r t => f p r t q := sum_congr rfl fun _ _ => sum_comm_cycle
theorem S4b (n f) : S4 n f = S4 n fun p q r t => f p t r q := (S4a n f).trans (sum_congr rfl fun _ _ => sum_congr rfl fun _ _ => sum_comm)
theorem S4c (n f) : S4 n f = S4 n fun p q r t => f q p t r := sum_comm.trans (sum_congr rfl fun _ _ => sum_congr rfl fun _ _ => sum_comm)
theorem S4m {n r} (h : Mir n r) (f) : S4 n (fun p q u t => f (r p) (r q) (r u) (r t)) = S4 n f := by
  unfold S4; iterate 4 (refine Eq.trans ?_ (h.sum _); refine sum_congr rfl fun _ _ => ?_)
  --> x✝⁶ : x✝⁷ ∈ range n;  x✝⁴ : x✝⁵ ∈ range n;  x✝² : x✝³ ∈ range n;  x✝ : x✝¹ ∈ range n
  --> ⊢ (fun p q u t => f (r p) (r q) (r u) (r t)) x✝⁷ x✝⁵ x✝³ x✝¹ = f (r x✝⁷) (r x✝⁵) (r x✝³) (r x✝¹)
  rfl
theorem S2m {n r} (h : Mir n r) (f : ℕ → ℕ → ℝ) : ∑ p ∈ range n, ∑ q ∈ range n, f (r p) (r q) = ∑ p ∈ range n, ∑ q ∈ range n, f p q := by
  iterate 2 (refine Eq.trans ?_ (h.sum _); refine sum_congr rfl fun _ _ => ?_)
  --> x✝² : x✝³ ∈ range n;  x✝ : x✝¹ ∈ range n  ⊢ f (r x✝³) (r x✝¹) = f (r x✝³) (r x✝¹)
  rfl
theorem S4e {n f g} (h : ∀ p < n, ∀ q < n, ∀ r < n, ∀ t < n, f p q r t = g p q r t) : S4 n f = S4 n g := by
  iterate 4 refine sum_congr rfl fun _ _ => ?_
  apply h <;> rwa [← mem_range]
theorem integer {n} (m : CAR n) (S : Finset (ℕ × Fin 2)) (k : ℤ) (u : VV) :
    0 ≤ ∑ x ∈ S, ∑ y ∈ S, ip (m.a y.2 y.1 (m.a x.2 x.1 u)) (m.a y.2 y.1 (m.a x.2 x.1 u)) - 2*k*∑ x ∈ S, ip (m.a x.2 x.1 u) (m.a x.2 x.1 u) + k*(k+1)*ip u u := by
  induction S using Finset.induction generalizing k u with
  | empty =>
    --> ⊢ 0 ≤ ∑ x ∈ ∅, ∑ y ∈ ∅, … - 2 * ↑k * ∑ x ∈ ∅, … + ↑k * (↑k + 1) * ip u u
    have : 0 ≤ k*(k+1) := by rcases le_or_gt 0 k with h|h <;> nlinarith
    simp only [sum_empty, mul_zero, sub_zero, zero_add]
    --> ⊢ 0 ≤ ↑k * (↑k + 1) * ip u u
    exact mul_nonneg (by exact_mod_cast this) (add_nonneg real_inner_self_nonneg real_inner_self_nonneg)
  | insert z S nz ih =>
    --> z : ℕ × Fin 2;  nz : z ∉ S
    --> ih : ∀ (k : ℤ) (u : VV), 0 ≤ ∑ x ∈ S, ∑ y ∈ S, ip ((m.a y.2 y.1) ((m.a x.2 x.1) u)) ((m.a y.2 y.1) ((m.a x.2 x.1) u)) - 2 * ↑k * ∑ x ∈ S, ip ((m.a x.2 x.1) u) ((m.a x.2 x.1) u) + ↑k * (↑k + 1) * ip u u
    --> ⊢ 0 ≤ ∑ x ∈ insert z S, ∑ y ∈ insert z S, … - 2 * ↑k * ∑ x ∈ insert z S, … + ↑k * (↑k + 1) * ip u u
    have a := ih (k-1) (m.a z.2 z.1 u)
    --> a : 0 ≤ ∑ x ∈ S, ∑ y ∈ S, ip ((m.a y.2 y.1) ((m.a x.2 x.1) ((m.a z.2 z.1) u))) ((m.a y.2 y.1) ((m.a x.2 x.1) ((m.a z.2 z.1) u))) - 2 * ↑(k - 1) * ∑ x ∈ S, ip ((m.a x.2 x.1) ((m.a z.2 z.1) u)) ((m.a x.2 x.1) ((m.a z.2 z.1) u)) + ↑(k - 1) * (↑(k - 1) + 1) * ip ((m.a z.2 z.1) u) ((m.a z.2 z.1) u)
    have b := ih k (m.c z.2 z.1 u)
    --> b : 0 ≤ ∑ x ∈ S, ∑ y ∈ S, ip ((m.a y.2 y.1) ((m.a x.2 x.1) ((m.c z.2 z.1) u))) ((m.a y.2 y.1) ((m.a x.2 x.1) ((m.c z.2 z.1) u))) - 2 * ↑k * ∑ x ∈ S, ip ((m.a x.2 x.1) ((m.c z.2 z.1) u)) ((m.a x.2 x.1) ((m.c z.2 z.1) u)) + ↑k * (↑k + 1) * ip ((m.c z.2 z.1) u) ((m.c z.2 z.1) u)
    have C (x) (hx : x ∈ S) (v) : m.a x.2 x.1 (m.c z.2 z.1 v) = -m.c z.2 z.1 (m.a x.2 x.1 v) := by
      have : x ≠ z := fun h => nz (h ▸ hx)
      rw [m.ac]; unfold δ; split_ifs with p q
      --> p : ↑x.2 = ↑z.2;  q : x.1 = z.1
      --> ⊢ (1 * 1) • v - (m.c z.2 z.1) ((m.a x.2 x.1) v) = -(m.c z.2 z.1) ((m.a x.2 x.1) v)
      · exact (this (Prod.ext q (Fin.ext p))).elim
      --> p : ↑x.2 = ↑z.2;  q : ¬x.1 = z.1
      --> ⊢ (1 * 0) • v - (m.c z.2 z.1) ((m.a x.2 x.1) v) = -(m.c z.2 z.1) ((m.a x.2 x.1) v)
      all_goals simp
    have A (x) (_ : x ∈ S) (v) := m.aa x.2 z.2 x.1 z.1 v
    --> A : ∀ x ∈ S, ∀ (v : VV), (m.a x.2 x.1) ((m.a z.2 z.1) v) = -(m.a z.2 z.1) ((m.a x.2 x.1) v)
    have Z (v) : ip v (m.a z.2 z.1 (m.a z.2 z.1 u)) = 0 := by have := congrArg (ip v) (m.aa z.2 z.2 z.1 z.1 u); rw [ip_neg] at this; /-> this : ip v ((m.a z.2 z.1) ((m.a z.2 z.1) u)) = -ip v ((m.a z.2 z.1) ((m.a z.2 z.1) u)) -/ linarith
    simp +contextual only [sum_insert nz, sum_add_distrib, sum_sub_distrib, C, A, Z, map_neg, neg_neg, ip_neg, neg_ip, m.cc, δ, if_true, one_mul] at a b ⊢
    --> a : 0 ≤ ∑ x ∈ S, ∑ x_1 ∈ S, ip ((m.a z.2 z.1) ((m.a x_1.2 x_1.1) ((m.a x.2 x.1) u))) ((m.a z.2 z.1) ((m.a x_1.2 x_1.1) ((m.a x.2 x.1) u))) - 2 * ↑(k - 1) * ∑ x ∈ S, ip ((m.a z.2 z.1) ((m.a x.2 x.1) u)) ((m.a z.2 z.1) ((m.a x.2 x.1) u)) + …
    --> ⊢ 0 ≤ 0 + ∑ x ∈ S, ip ((m.a z.2 z.1) ((m.a x.2 x.1) u)) ((m.a z.2 z.1) ((m.a x.2 x.1) u)) + (∑ x ∈ S, ip ((m.a z.2 z.1) ((m.a x.2 x.1) u)) ((m.a z.2 z.1) ((m.a x.2 x.1) u)) + ∑ x ∈ S, ∑ y ∈ S, …) - 2 * ↑k * (ip ((m.a z.2 z.1) u) ((m.a z.2 z.1) u) + ∑ x ∈ S, …) + ↑k * (↑k + 1) * ip u u
    push_cast at a; /-> a : 0 ≤ … - 2 * (↑k - 1) * … + (↑k - 1) * (↑k - 1 + 1) * … -/ linarith
theorem integer8 {n} (m : CAR n) (s j) : 0 ≤ ∑ p ∈ range n, ∑ q ∈ range n, mq s j p * mq s j q * m.Γ p q p q - ∑ p ∈ range n, 16 * (mq s j p * m.γ p p) + 72 := by
  have := integer m ((range n).filter (nqm s j · = 1) ×ˢ univ) 8 m.Ψ
  --> this : 0 ≤ ∑ x ∈ {x ∈ range n | nqm s j x = 1} ×ˢ univ, ∑ y ∈ {x ∈ range n | nqm s j x = 1} ×ˢ univ, ip ((m.a y.2 y.1) ((m.a x.2 x.1) m.Ψ)) ((m.a y.2 y.1) ((m.a x.2 x.1) m.Ψ)) - 2 * ↑8 * ∑ x ∈ {x ∈ range n | nqm s j x = 1} ×ˢ univ, ip ((m.a x.2 x.1) m.Ψ) ((m.a x.2 x.1) m.Ψ) + ↑8 * (↑8 + 1) * ip m.Ψ m.Ψ
  have e (f : ℕ → ℝ) : ∑ p ∈ range n, mq s j p * f p = ∑ p ∈ (range n).filter (nqm s j · = 1), f p := by simp [sum_filter, mq]
  simp only [mul_assoc, ← mul_sum, e]
  --> ⊢ 0 ≤ ∑ p ∈ range n with nqm s j p = 1, ∑ p_1 ∈ range n with nqm s j p_1 = 1, m.Γ p p_1 p p_1 - 16 * ∑ p ∈ range n with nqm s j p = 1, m.γ p p + 72
  simp only [CAR.Γ, CAR.γ, sum_product, Fin.sum_univ_two, sum_add_distrib, m.one] at this ⊢
  push_cast at this; linarith
variable {s : ℕ}
theorem sos (h : Lo.Facts) (hs : s < 2) (m : CAR (nn s)) : 0 ≤ c0 s + tr2 (range (nn s)) (k1 s) m.γ + S4 (nn s) fun p q r t => WW s p q r t * m.Γ p q r t := by
  have Z {α : Type} (S : Finset α) (k) (a b : α → ℕ) : PS S fun i j => ZZ s k (a i) (b i) (a j) (b j) := by
    simpa only [ZZ, Nat.cast_zero] using ps_blk S _ _ _ (h.2.1 s hs) (fun i => gb s k (a i) (b i)) fun i => gp s k (a i) (b i)
  obtain ⟨x1,x2,x3,x4⟩ := h.2.2.1 s hs
  --> x1 : psd (nn s) fun i j => XX s i j;  x2 : psd (nn s) fun i j => HH s i j;  x3 : 0 ≤ tq s
  --> x4 : ∀ b < nn s, psd (nn s) fun i j => XX s i j - Xb s b i j
  have a1 := m.g1 _ _ (Z (insertNone (range (nn s) ×ˢ range (nn s))) 0 (fun o => o.elim (nn s) (·.1)) fun o => o.elim 0 (·.2))
  --> a1 : 0 ≤ tr2 (insertNone (range (nn s) ×ˢ range (nn s))) (fun i j => ZZ s 0 (i.elim (nn s) fun x => x.1) (i.elim 0 fun x => x.2) (j.elim (nn s) fun x => x.1) (j.elim 0 fun x => x.2)) (og m.γ fun x y => δ x.2 y.2 * m.γ x.1 y.1 + m.Γ x.1 y.2 x.2 y.1)
  have a2 := m.g3 _ _ (Z (range (nn s) ×ˢ range (nn s)) 1 (·.1) (·.2))
  --> a2 : 0 ≤ tr2 (range (nn s) ×ˢ range (nn s)) (fun i j => ZZ s 1 i.1 i.2 j.1 j.2) fun x y => 3 * (δ x.2 y.2 * m.γ x.1 y.1) - 2 * m.Γ x.1 y.2 y.1 x.2 - m.Γ x.1 y.2 x.2 y.1
  have a3 := m.gQ _ _ (Z (range (nn s) ×ˢ range (nn s)) 2 (·.1) (·.2))
  --> a3 : 0 ≤ tr2 (range (nn s) ×ˢ range (nn s)) (fun i j => ZZ s 2 i.1 i.2 j.1 j.2) fun x y => δ x.1 y.1 * (4 * δ x.2 y.2 - 2 * m.γ x.2 y.2) - δ x.1 y.2 * (2 * δ x.2 y.1 - m.γ x.2 y.1) - 2 * (δ x.2 y.2 * m.γ x.1 y.1) + δ x.2 y.1 * m.γ x.1 y.2 + m.Γ x.1 x.2 y.1 y.2
  have a4 := m.gY _ (Z (range (nn s)) 3 (fun i => i) fun _ => 0)
  --> a4 : 0 ≤ tr2 (range (nn s)) (fun i j => ZZ s 3 i 0 j 0) fun p q => δ p q * (18 - 2 * ∑ b ∈ range (nn s), m.γ b b) - 8 * m.γ p q + ∑ b ∈ range (nn s), m.Γ p b q b
  have a5 := m.gX _ _ x1
  --> a5 : 0 ≤ tr2 (range (nn s)) (fun i j => XX s i j) fun p q => 8 * m.γ p q - ∑ b ∈ range (nn s), m.Γ p b q b
  have a6 := m.gH _ _ x2
  --> a6 : 0 ≤ tr2 (range (nn s)) (fun i j => HH s i j) fun p q => 2 * δ p q - m.γ p q
  have a7 := sum_nonneg fun b (hb : b ∈ range (nn s)) => m.gD b _ _ (x4 b (mem_range.1 hb))
  --> a7 : 0 ≤ ∑ i ∈ range (nn s), tr2 (range (nn s)) (fun i_1 j => XX s i_1 j - Xb s i i_1 j) fun p q => m.Γ p i q i
  have a8 := mul_le_mul_of_nonneg_left m.gT (show 0 ≤ tq s by simpa using x3)
  --> a8 : tq s * ∑ b ∈ range (nn s), m.γ b b ≤ tq s * 9
  have a9 := sum_nonneg fun j (_ : j ∈ range 3) => mul_nonneg (abs_nonneg (nqw s j)) (integer8 m s j)
  --> a9 : 0 ≤ ∑ i ∈ range 3, |nqw s i| * (∑ p ∈ range (nn s), ∑ q ∈ range (nn s), mq s i p * mq s i q * m.Γ p q p q - ∑ p ∈ range (nn s), 16 * (mq s i p * m.γ p p) + 72)
  simp only [mul_add, mul_sub, mul_sum] at a9
  --> a9 : 0 ≤ ∑ x ∈ range 3, (∑ x_1 ∈ range (nn s), ∑ i ∈ range (nn s), |nqw s x| * (mq s x x_1 * mq s x i * m.Γ x_1 i x_1 i) - ∑ i ∈ range (nn s), |nqw s x| * (16 * (mq s x i * m.γ i i)) + |nqw s x| * 72)
  have s3 (f : ℕ → ℝ) : ∑ j ∈ range 3, f j = f 0 + f 1 + f 2 := by simp [sum_range_succ]
  have b1 := S4a (nn s) fun p q r t => ZZ s 0 p q r t * m.Γ p t q r
  --> b1 : (S4 (nn s) fun p q r t => ZZ s 0 p q r t * m.Γ p t q r) = S4 (nn s) fun p q r t => ZZ s 0 p r t q * m.Γ p q r t
  have b2 := S4a (nn s) fun p q r t => ZZ s 1 p q r t * m.Γ p t q r
  --> b2 : (S4 (nn s) fun p q r t => ZZ s 1 p q r t * m.Γ p t q r) = S4 (nn s) fun p q r t => ZZ s 1 p r t q * m.Γ p q r t
  have b3 := S4b (nn s) fun p q r t => ZZ s 1 p q r t * m.Γ p t r q
  --> b3 : (S4 (nn s) fun p q r t => ZZ s 1 p q r t * m.Γ p t r q) = S4 (nn s) fun p q r t => ZZ s 1 p t r q * m.Γ p q r t
  have c (f : ℕ → ℕ → ℕ → ℝ) : ∑ p ∈ range (nn s), ∑ r ∈ range (nn s), ∑ a ∈ range (nn s), f p r a = ∑ p ∈ range (nn s), ∑ a ∈ range (nn s), ∑ r ∈ range (nn s), f p r a := sum_congr rfl fun _ _ => sum_comm
  have d (f : ℕ → ℕ → ℕ → ℝ) := sum_comm_cycle (s := range (nn s)) (t := range (nn s)) (u := range (nn s)) (f := f)
  --> d : ∀ (f : ℕ → ℕ → ℕ → ℝ), ∑ x ∈ range (nn s), ∑ y ∈ range (nn s), ∑ z ∈ range (nn s), f x y z = ∑ z ∈ range (nn s), ∑ x ∈ range (nn s), ∑ y ∈ range (nn s), f x y z
  have c1 := c fun p r a => (ZZ s 0 p a r a + 3 * ZZ s 1 p a r a - 2 * ZZ s 2 p a r a + ZZ s 2 p a a r) * m.γ p r - (ZZ s 3 p 0 r 0 - Xb s a p r) * m.Γ p a r a
  --> c1 : ∑ p ∈ range (nn s), ∑ r ∈ range (nn s), ∑ a ∈ range (nn s), ((ZZ s 0 p a r a + 3 * ZZ s 1 p a r a - 2 * ZZ s 2 p a r a + ZZ s 2 p a a r) * m.γ p r - (ZZ s 3 p 0 r 0 - Xb s a p r) * m.Γ p a r a) = ∑ p ∈ range (nn s), ∑ a ∈ range (nn s), ∑ r ∈ range (nn s), ((ZZ s 0 p a r a + 3 * ZZ s 1 p a r a - 2 * ZZ s 2 p a r a + ZZ s 2 p a a r) * m.γ p r - (ZZ s 3 p 0 r 0 - Xb s a p r) * m.Γ p a r a)
  have c2 := d fun p r a => (ZZ s 2 a p r a - 2 * ZZ s 2 a p a r) * m.γ p r + (XX s p r - Xb s a p r) * m.Γ p a r a
  --> c2 : ∑ x ∈ range (nn s), ∑ y ∈ range (nn s), ∑ z ∈ range (nn s), ((ZZ s 2 z x y z - 2 * ZZ s 2 z x z y) * m.γ x y + (XX s x y - Xb s z x y) * m.Γ x z y z) = ∑ z ∈ range (nn s), ∑ x ∈ range (nn s), ∑ y ∈ range (nn s), ((ZZ s 2 z x y z - 2 * ZZ s 2 z x z y) * m.γ x y + (XX s x y - Xb s z x y) * m.Γ x z y z)
  have t (p r) := mul_sum (range (nn s)) (fun a => m.Γ p a r a)
  --> t : ∀ (p r : ℕ) (a : ℝ), a * ∑ i ∈ range (nn s), m.Γ p i r i = ∑ i ∈ range (nn s), a * m.Γ p i r i
  have l (x y : ℝ) (n : ℕ) [n.AtLeastTwo] : x * (ofNat(n) * y) = ofNat(n) * (x*y) := mul_left_comm _ _ _
  have k (n : ℕ) [n.AtLeastTwo] (f : ℕ → ℝ) (S : Finset ℕ) : ∑ i ∈ S, ofNat(n) * f i = ofNat(n) * ∑ i ∈ S, f i := (mul_sum ..).symm
  have k' (n : ℕ) [n.AtLeastTwo] (f : ℕ → ℝ) (S : Finset ℕ) : ∑ i ∈ S, f i * ofNat(n) = ofNat(n) * ∑ i ∈ S, f i := by rw [← sum_mul, mul_comm]
  have c3 := sum_comm (s := range (nn s)) (t := range (nn s)) (f := fun a p => ZZ s 3 a 0 a 0 * m.γ p p)
  --> c3 : ∑ x ∈ range (nn s), ∑ y ∈ range (nn s), ZZ s 3 x 0 x 0 * m.γ y y = ∑ y ∈ range (nn s), ∑ x ∈ range (nn s), ZZ s 3 x 0 x 0 * m.γ y y
  have u (x : ℝ) := mul_sum (range (nn s)) (fun a => m.γ a a) x
  --> u : ∀ (x : ℝ), x * ∑ i ∈ range (nn s), m.γ i i = ∑ i ∈ range (nn s), x * m.γ i i
  simp +contextual only [tr2, S4, c0, k1, WW, XN, s3, sum_insertNone, sum_product, og, Option.elim, δ, Nat.cast_ofNat, Nat.cast_zero, ite_mul, mul_ite, one_mul, mul_one, zero_mul, mul_zero, sum_add_distrib, sum_sub_distrib, mul_add, mul_sub, add_mul, sub_mul, sum_ite_irrel, sum_const_zero, sum_ite_eq, if_true, sum_mul, mul_assoc, l, k, k', t, ← u] at a1 a2 a3 a4 a5 a6 a7 a8 a9 b1 b2 b3 c1 c2 c3 ⊢
  --> a1 : 0 ≤ ZZ s 0 (nn s) 0 (nn s) 0 + ∑ x ∈ range (nn s), ∑ x_1 ∈ range (nn s), ZZ s 0 x x_1 (nn s) 0 * m.γ x x_1 + (∑ x ∈ range (nn s), ∑ x_1 ∈ range (nn s), ZZ s 0 (nn s) 0 x x_1 * m.γ x x_1 + (∑ x ∈ range (nn s), ∑ x_1 ∈ range (nn s), ∑ x_2 ∈ range (nn s), ZZ s 0 x x_1 x_2 x_1 * m.γ x x_2 + ∑ x ∈ range (nn s), ∑ x_1 ∈ range (nn s), ∑ x_2 ∈ range (nn s), ∑ x_3 ∈ range (nn s), ZZ s 0 x x_1 x_2 x_3 * m.Γ x x_3 x_1 x_2))
  --> a2 : 0 ≤ 3 * ∑ i ∈ range (nn s), ∑ i_1 ∈ range (nn s), ∑ x ∈ range (nn s), ZZ s 1 i i_1 x i_1 * m.γ i x - 2 * ∑ i ∈ range (nn s), ∑ i_1 ∈ range (nn s), ∑ x ∈ range (nn s), ∑ x_1 ∈ range (nn s), ZZ s 1 i i_1 x x_1 * m.Γ i x_1 x i_1 - ∑ x ∈ range (nn s), ∑ x_1 ∈ range (nn s), ∑ x_2 ∈ range (nn s), ∑ x_3 ∈ range (nn s), ZZ s 1 x x_1 x_2 x_3 * m.Γ x x_3 x_1 x_2
  --> a4 : 0 ≤ 18 * ∑ i ∈ range (nn s), ZZ s 3 i 0 i 0 - 2 * ∑ i ∈ range (nn s), ZZ s 3 i 0 i 0 * ∑ b ∈ range (nn s), m.γ b b - 8 * ∑ i ∈ range (nn s), ∑ i_1 ∈ range (nn s), ZZ s 3 i 0 i_1 0 * m.γ i i_1 + ∑ x ∈ range (nn s), ∑ x_1 ∈ range (nn s), ∑ i ∈ range (nn s), ZZ s 3 x 0 x_1 0 * m.Γ x i x_1 i
  --> a5 : 0 ≤ 8 * ∑ i ∈ range (nn s), ∑ i_1 ∈ range (nn s), XX s i i_1 * m.γ i i_1 - ∑ x ∈ range (nn s), ∑ x_1 ∈ range (nn s), ∑ i ∈ range (nn s), XX s x x_1 * m.Γ x i x_1 i
  --> a6 : 0 ≤ 2 * ∑ i ∈ range (nn s), HH s i i - ∑ x ∈ range (nn s), ∑ x_1 ∈ range (nn s), HH s x x_1 * m.γ x x_1
  --> a7 : 0 ≤ ∑ x ∈ range (nn s), ∑ x_1 ∈ range (nn s), ∑ x_2 ∈ range (nn s), XX s x_1 x_2 * m.Γ x_1 x x_2 x - ∑ x ∈ range (nn s), ∑ x_1 ∈ range (nn s), ∑ x_2 ∈ range (nn s), Xb s x x_1 x_2 * m.Γ x_1 x x_2 x
  --> b1 : ∑ x ∈ range (nn s), ∑ x_1 ∈ range (nn s), ∑ x_2 ∈ range (nn s), ∑ x_3 ∈ range (nn s), ZZ s 0 x x_1 x_2 x_3 * m.Γ x x_3 x_1 x_2 = ∑ x ∈ range (nn s), ∑ x_1 ∈ range (nn s), ∑ x_2 ∈ range (nn s), ∑ x_3 ∈ range (nn s), ZZ s 0 x x_2 x_3 x_1 * m.Γ x x_1 x_2 x_3
  --> b2 : ∑ x ∈ range (nn s), ∑ x_1 ∈ range (nn s), ∑ x_2 ∈ range (nn s), ∑ x_3 ∈ range (nn s), ZZ s 1 x x_1 x_2 x_3 * m.Γ x x_3 x_1 x_2 = ∑ x ∈ range (nn s), ∑ x_1 ∈ range (nn s), ∑ x_2 ∈ range (nn s), ∑ x_3 ∈ range (nn s), ZZ s 1 x x_2 x_3 x_1 * m.Γ x x_1 x_2 x_3
  --> b3 : ∑ x ∈ range (nn s), ∑ x_1 ∈ range (nn s), ∑ x_2 ∈ range (nn s), ∑ x_3 ∈ range (nn s), ZZ s 1 x x_1 x_2 x_3 * m.Γ x x_3 x_2 x_1 = ∑ x ∈ range (nn s), ∑ x_1 ∈ range (nn s), ∑ x_2 ∈ range (nn s), ∑ x_3 ∈ range (nn s), ZZ s 1 x x_3 x_2 x_1 * m.Γ x x_1 x_2 x_3
  --> c3 : ∑ x ∈ range (nn s), ZZ s 3 x 0 x 0 * ∑ i ∈ range (nn s), m.γ i i = …  ⊢ (long)
  linarith
theorem mirM (h : Lo.Facts) (hs : s < 2) : Mir (nn s) (mir s) := ⟨fun p => by
  --> ⊢ mir s (mir s p) = p
  by_cases k : p < nn s
  --> k : p < nn s
  exacts [(h.1 s hs p k).2.1, by simp [mir,k]], fun p k => (h.1 s hs p k).1⟩
theorem supp (h : Lo.Facts) (hs : s < 2) {p q r t} (a : p < nn s) (b : q < nn s) (c : r < nn s) (d : t < nn s) (n : ¬(blk s p q = blk s r t ∧ blk s p q < 13)) : WW s p q r t = 0 := by
  have o : okb s p q r t = 0 := if_neg n
  have Z (k) (hk : k < 3) {p q r t} (a : p < nn s) (b : q < nn s) (c : r < nn s) (d : t < nn s) (o : (if k = 2 then okb s p q r t else okb s p t q r * okb s p t r q) = 0) : ZZ s k p q r t = 0 := by
    rcases h.2.2.2.1 s hs k hk p a q b with x|x
    --> x : nG s ≤ gb s k p q
    · simp [ZZ, not_lt.2 x]
    --> x : ∀ r < nn s, ∀ t < nn s, gb s k p q ≠ gb s k r t ∨ (if k = 2 then okb s p q r t else okb s p t q r * okb s p t r q) ≠ 0 ∨ ZZ s k p q r t = 0
    rcases x r c t d with x|x|x
    --> x : gb s k p q ≠ gb s k r t
    exacts [by simp [ZZ,x], (x o).elim, by simpa using x]
  rw [WW, Z 0 (by omega) a c d b (by simp [o]), Z 1 (by omega) a c d b (by simp [o]), Z 1 (by omega) a d c b (by simp [o]), Z 2 (by omega) a b c d (by simp [o])]
  --> ⊢ (0 - 0 - 2 * 0 + 0 + if q = t then ZZ s 3 p 0 r 0 - XN s q p r else 0) = 0
  split_ifs with e
  --> e : q = t  ⊢ 0 - 0 - 2 * 0 + 0 + (ZZ s 3 p 0 r 0 - XN s q p r) = 0
  · subst e; /-> d : q < nn s;  n : ¬(blk s p q = blk s r q ∧ blk s p q < 13);  o : okb s p q r q = 0 -/ simp [(h.2.2.2.2.1 s hs p a q b r c).neg_resolve_left o]
  --> e : ¬q = t  ⊢ 0 - 0 - 2 * 0 + 0 + 0 = 0
  · simp
theorem dom {n} {R V : ℕ → ℕ → ℝ} {ε : ℝ} (he : 0 < ε) (a : psd n fun i j => R i j - if i = j then ε else 0)
    (b : psd n fun i j => R i j - ∑ k ∈ range n, R i k * ∑ l ∈ range n, V k l * R j l) (y : ℕ → ℝ) : ∃ c : ℕ → ℝ, quad n V y ≤ 2 * ∑ i ∈ range n, c i * y i - quad n R c := …  -- left out, as it's proved elsewhere
def pf (s p q : ℕ) (x : Config 2) := zc (mir s) (fun a b => orb s a (x 0) * orb s b (x 1)) p q
@[fun_prop] theorem oo_t (s a b) : Trial fun x : Config 2 => orb s a (x 0) * orb s b (x 1) := by have := orb_t s a; have := orb_t s b; /-> this✝ : Trial (orb s a);  this : Trial (orb s b) -/ fun_prop
@[fun_prop] theorem pf_t (s p q) : Trial (pf s p q) := by unfold pf zc; /-> ⊢ Trial fun x => ((fun a b => orb s a (x 0) * orb s b (x 1)) p q + (fun a b => orb s a (x 0) * orb s b (x 1)) p (mir s q) + (fun a b => orb s a (x 0) * orb s b (x 1)) (mir s p) q - (fun a b => orb s a (x 0) * orb s b (x 1)) (mir s p) (mir s q)) / 2 -/ fun_prop
def Bz (f g : Config 2 → ℝ) := ∫ x, ‖x 0 - x 1‖ * (f x * g x)
theorem pf_B (e : Er.Facts) (h : Lo.Facts) (hs : s < 2) {p q r t} (a : p < nn s) (b : q < nn s) (c : r < nn s) (d : t < nn s) : Bz (pf s p q) (pf s r t) = RR s p q r t := by
  have m {p} := mu13 (s := s) (p := p) e (by omega)
  --> m : ∀ {p : ℕ}, p < nn s → mu s p < 13
  have k {p} (a : p < nn s) := (h.1 s hs p a).2.2
  --> k : ∀ {p : ℕ}, p < nn s → mu s (mir s p) = 12 - mu s p ∧ oi s (mir s p) = oi s p
  have H := ((Jr_i s (12-mu s p) (oi s p) (mu s r) (oi s r) (12-mu s q) (oi s q) (mu s t) (oi s t)).re.add (Jr_i s (mu s p) (oi s p) (mu s r) (oi s r) (mu s q) (oi s q) (mu s t) (oi s t)).im).2
  rw [add_zero, ← (volume_preserving_finTwoArrow Space).integral_comp'] at H
  refine Eq.trans ?_ H; unfold Bz; congr 1; ext x
  --> x : Config 2  ⊢ (long)
  rw [show MeasurableEquiv.finTwoArrow x = (x 0, x 1) from rfl]
  simp only [pf, zc, orb_eq, k a, k b, k c, k d, fo_m, m a, m b, m c, m d, KK, if_neg (show ¬ 1-s/2 = 0 by omega), Complex.mul_re, Complex.mul_im, Complex.conj_re, Complex.conj_im, Complex.ofReal_re, Complex.ofReal_im]; ring
theorem Bz_s {α : Type} (S T : Finset α) (c d : α → ℝ) {f g : α → Config 2 → ℝ} (hf : ∀ i, Trial (f i)) (hg : ∀ i, Trial (g i)) :
    Bz (fun x => ∑ i ∈ S, c i * f i x) (fun x => ∑ i ∈ T, d i * g i x) = ∑ i ∈ S, ∑ j ∈ T, c i * Bz (f i) (g j) * d j := by
  have := integral_sum_mul_sum (μ := volume) (u := fun i x => ‖x 0 - x 1‖ * f i x) (w := g) S T c d fun i _ j _ => by have := hf i; have := hg j; /-> i : α;  x✝¹ : i ∈ S;  j : α;  x✝ : j ∈ T;  this✝ : Trial (f i);  this : Trial (g j)  ⊢ Integrable (fun x => ‖x 0 - x 1‖ * f i x * g j x) volume -/ fun_prop
  --> this : ∫ (x : Config 2), (∑ i ∈ S, c i * (‖x 0 - x 1‖ * f i x)) * ∑ j ∈ T, d j * g j x = ∑ i ∈ S, ∑ j ∈ T, (c i * ∫ (x : Config 2), ‖x 0 - x 1‖ * f i x * g j x) * d j
  simpa only [Bz, mul_left_comm (c _) ‖_‖, ← mul_sum, mul_assoc] using this
theorem O_s {α : Type} (S : Finset α) (c : α → ℝ) {f : α → Config 2 → ℝ} {u} (hf : ∀ i, Trial (f i)) (hu : Trial u) : ∫ x, (∑ i ∈ S, c i * f i x) * u x = ∑ i ∈ S, c i * ∫ x, f i x * u x := by
  simp only [sum_mul, mul_assoc, ← integral_const_mul]; /-> ⊢ ∫ (x : Config 2), ∑ x_1 ∈ S, c x_1 * (f x_1 x * u x) = ∑ x ∈ S, ∫ (a : Config 2), c x * (f x a * u a) -/ exact integral_finsetSum _ fun i _ => by have := hf i; /-> i : α;  x✝ : i ∈ S;  this : Trial (f i)  ⊢ Integrable (fun x => c i * (f i x * u x)) volume -/ fun_prop
theorem baz {f u : Config 2 → ℝ} (hf : Trial f) (hu : Trial u) : 2 * (∫ x, f x * u x) - Bz f f ≤ ∫ x, 1/‖x 0 - x 1‖ * u x^2 := by
  rw [Bz, ← integral_const_mul, ← integral_sub (by fun_prop) (by fun_prop)]
  --> ⊢ ∫ (a : Config 2), 2 * (f a * u a) - ‖a 0 - a 1‖ * (f a * f a) ≤ ∫ (x : Config 2), 1 / ‖x 0 - x 1‖ * u x ^ 2
  refine integral_mono_ae (by fun_prop) (by fun_prop) (ae_distinct.mono fun x h => ?_)
  --> x : Config 2;  h : ∀ (i j : Fin 2), i ≠ j → x i ≠ x j
  --> ⊢ (fun a => 2 * (f a * u a) - ‖a 0 - a 1‖ * (f a * f a)) x ≤ (fun x => 1 / ‖x 0 - x 1‖ * u x ^ 2) x
  have := norm_sub_pos_iff.2 (h 0 1 (by decide)); dsimp only
  --> this : 0 < ‖x 0 - x 1‖  ⊢ 2 * (f x * u x) - ‖x 0 - x 1‖ * (f x * f x) ≤ 1 / ‖x 0 - x 1‖ * u x ^ 2
  rw [one_div, le_inv_mul_iff₀ this]; /-> ⊢ ‖x 0 - x 1‖ * (2 * (f x * u x) - ‖x 0 - x 1‖ * (f x * f x)) ≤ u x ^ 2 -/ nlinarith [sq_nonneg (u x - ‖x 0 - x 1‖ * f x)]
def LW (s : ℕ) (G : ℕ → ℕ → ℕ → ℕ → ℝ) := S4 (nn s) fun p q r t => WW s p q r t * (∑ g ∈ range 4, G (ga s g p q) (ga s g q p) (ga s g r t) (ga s g t r)) / 2
def FF (s b c i : ℕ) (x : Config 2) := ∑ g ∈ range 4, chi c g * pf s (ga s g (bp s b i) (bq s b i)) (ga s g (bq s b i) (bp s b i)) x
@[fun_prop] theorem FF_t (s b c i) : Trial (FF s b c i) := by unfold FF; /-> ⊢ Trial fun x => ∑ g ∈ range 4, chi c g * pf s (ga s g (bp s b i) (bq s b i)) (ga s g (bq s b i) (bp s b i)) x -/ fun_prop
theorem s4 (f : ℕ → ℝ) : ∑ g ∈ range 4, f g = f 0 + f 1 + f 2 + f 3 := by simp [sum_range_succ]
theorem FF_B (e : Er.Facts) (h : Lo.Facts) (hs : s < 2) {b b' c c' i j} (hb : b < 13) (hb' : b' < 13) (hc : c < 4) (hc' : c' < 4) (hi : i < bsz s b) (hj : j < bsz s b') :
    Bz (FF s b c i) (FF s b' c' j) = if b = b' ∧ c = c' then 4 * ∑ g ∈ range 4, chi c g * fE s b g i j else 0 := by
  obtain ⟨p,q,m⟩ := (h.2.2.2.2.2.2.1 s hs b hb).1 i hi
  --> p : bp s b i < nn s;  q : bq s b i < nn s;  m : mu s (bp s b i) + mu s (bq s b i) = 12 + b
  obtain ⟨r,t,m'⟩ := (h.2.2.2.2.2.2.1 s hs b' hb').1 j hj
  --> r : bp s b' j < nn s;  t : bq s b' j < nn s;  m' : mu s (bp s b' j) + mu s (bq s b' j) = 12 + b'
  have M := mirM h hs
  --> M : Mir (nn s) (mir s)
  have l {p} := mu13 (s := s) (p := p) e (by omega)
  --> l : ∀ {p : ℕ}, p < nn s → mu s p < 13
  have k {p} (a : p < nn s) := (h.1 s hs p a).2.2
  --> k : ∀ {p : ℕ}, p < nn s → mu s (mir s p) = 12 - mu s p ∧ oi s (mir s p) = oi s p
  unfold FF; rw [Bz_s _ _ _ _ (fun _ => pf_t ..) fun _ => pf_t ..]
  --> ⊢ ∑ i_1 ∈ range 4, ∑ j_1 ∈ range 4, chi c i_1 * Bz (pf s (ga s i_1 (bp s b i) (bq s b i)) (ga s i_1 (bq s b i) (bp s b i))) (pf s (ga s j_1 (bp s b' j) (bq s b' j)) (ga s j_1 (bq s b' j) (bp s b' j))) * chi c' j_1 = …
  have g (g) {p q} (a : p < nn s) (b : q < nn s) : ga s g p q < nn s := by unfold ga; /-> ⊢ (if g = 0 then p else if g = 1 then q else if g = 2 then mir s p else mir s q) < nn s -/ split_ifs <;> simp only [a,b,M.lt]
  simp only [fun x y => pf_B e h hs (g x p q) (g x q p) (g y r t) (g y t r)]
  --> ⊢ ∑ x ∈ range 4, ∑ x_1 ∈ range 4, chi c x * RR s (ga s x (bp s b i) (bq s b i)) (ga s x (bq s b i) (bp s b i)) (ga s x_1 (bp s b' j) (bq s b' j)) (ga s x_1 (bq s b' j) (bp s b' j)) * chi c' x_1 = …
  by_cases x : b = b'
  --> x : b = b'
  · subst x
    --> hb' : b < 13;  hj : j < bsz s b;  r : bp s b j < nn s;  t : bq s b j < nn s
    --> m' : mu s (bp s b j) + mu s (bq s b j) = 12 + b
    --> ⊢ ∑ x ∈ range 4, ∑ x_1 ∈ range 4, chi c x * RR s (ga s x (bp s b i) (bq s b i)) (ga s x (bq s b i) (bp s b i)) (ga s x_1 (bp s b j) (bq s b j)) (ga s x_1 (bq s b j) (bp s b j)) * chi c' x_1 = if b = b ∧ c = c' then … else 0
    have A {p q r t} (a : p < nn s) (b : q < nn s) (c : r < nn s) (d : t < nn s) : RR s (mir s p) (mir s q) r t = RR s p q (mir s r) (mir s t) := by
      simp only [RR, k a, k b, k c, k d]; /-> ⊢ Jr s (12 - (12 - mu s p)) (oi s p) (mu s r) (oi s r) (12 - (12 - mu s q)) (oi s q) (mu s t) (oi s t) = Jr s (12 - mu s p) (oi s p) (12 - mu s r) (oi s r) (12 - mu s q) (oi s q) (12 - mu s t) (oi s t) -/ rw [← Jr_m (by omega) (l c) (by omega) (l d), Nat.sub_sub_self (Nat.sub_le _ _), Nat.sub_sub_self (Nat.sub_le _ _)]
    have B (r t) : RR s (bq s b i) (bp s b i) r t = RR s (bp s b i) (bq s b i) t r := Jr_s ..
    simp only [s4, fE, ga, Nat.reduceEqDiff, OfNat.ofNat_ne_zero, one_ne_zero, OfNat.ofNat_ne_one, if_true, if_false, A, B, p, q, r, t, M.lt, M.inv]
    interval_cases c <;> interval_cases c' <;> norm_num [chi] <;> ring
  --> x : ¬b = b'
  · rw [if_neg (fun h => x h.1)]; refine sum_eq_zero fun a _ => sum_eq_zero fun d _ => ?_
    --> a : ℕ;  x✝¹ : a ∈ range 4;  d : ℕ;  x✝ : d ∈ range 4
    --> ⊢ chi c a * RR s (ga s a (bp s b i) (bq s b i)) (ga s a (bq s b i) (bp s b i)) (ga s d (bp s b' j) (bq s b' j)) (ga s d (bq s b' j) (bp s b' j)) * chi c' d = 0
    have G (a) {p q} (x : p < nn s) (y : q < nn s) : mu s (ga s a p q) + mu s (ga s a q p) = mu s p + mu s q ∨ mu s (ga s a p q) + mu s (ga s a q p) + mu s p + mu s q = 24 := by
      have := l x; have := l y; have := (k x).1; have := (k y).1; unfold ga; split_ifs <;> omega
    rw [RR, Jr, if_neg (by have := G a p q; have := G d r t; have := l (g a p q); have := l (g a q p); omega)]; /-> ⊢ chi c a * 0 * chi c' d = 0 -/ simp
theorem LW_eq (h : Lo.Facts) (hs : s < 2) (z : ℕ → ℕ → ℝ) : LW s (fun p q r t => z p q * z r t) = ∑ b ∈ range 13, ∑ c ∈ range 4, quad (bsz s b) (fG s b c) fun i => ∑ g ∈ range 4, chi c g * z (ga s g (bp s b i) (bq s b i)) (ga s g (bq s b i) (bp s b i)) := by
  have M := mirM h hs
  --> M : Mir (nn s) (mir s)
  have g (g) {p q} (a : p < nn s) (b : q < nn s) : ga s g p q < nn s := by unfold ga; split_ifs <;> simp only [a,b,M.lt]
  have cov {b} (hb : b < 13) (f : ℕ → ℕ → ℝ) : S2 (nn s) (fun p q => if blk s p q = b then f p q else 0) = ∑ i ∈ range (bsz s b), ∑ g ∈ range 4, bw s b i / 4 * f (ga s g (bp s b i) (bq s b i)) (ga s g (bq s b i) (bp s b i)) := by
    obtain ⟨A,B⟩ := h.2.2.2.2.2.2.1 s hs b hb
    --> A : ∀ i < bsz s b, bp s b i < nn s ∧ bq s b i < nn s ∧ mu s (bp s b i) + mu s (bq s b i) = 12 + b
    --> B : ∀ p < nn s, ∀ q < nn s, (∑ i ∈ range (bsz s b), ∑ g ∈ range 4, if ga s g (bp s b i) (bq s b i) = p ∧ ga s g (bq s b i) (bp s b i) = q then bw s b i else 0) = if blk s p q = b then 4 else 0
    trans S2 (nn s) fun p q => ∑ i ∈ range (bsz s b), ∑ g ∈ range 4, if ga s g (bp s b i) (bq s b i) = p ∧ ga s g (bq s b i) (bp s b i) = q then bw s b i / 4 * f p q else 0
    --> ⊢ … = S2 (nn s) fun p q => ∑ i ∈ range (bsz s b), ∑ g ∈ range 4, if ga s g (bp s b i) (bq s b i) = p ∧ ga s g (bq s b i) (bp s b i) = q then ↑(bw s b i) / 4 * f p q else 0
    · refine sum_congr rfl fun p hp => sum_congr rfl fun q hq => ?_
      --> p : ℕ;  hp : p ∈ range (nn s);  q : ℕ;  hq : q ∈ range (nn s)
      --> ⊢ (fun p q => if blk s p q = b then f p q else 0) p q = (fun p q => …) p q
      have := congrArg (fun n : ℕ => (n:ℝ)/4 * f p q) (B p (mem_range.1 hp) q (mem_range.1 hq)).symm
      --> this : ↑(if blk s p q = b then 4 else 0) / 4 * f p q = ↑(∑ i ∈ range (bsz s b), ∑ g ∈ range 4, if ga s g (bp s b i) (bq s b i) = p ∧ ga s g (bq s b i) (bp s b i) = q then bw s b i else 0) / 4 * f p q
      simpa [sum_div, sum_mul, ite_div] using this
    --> ⊢ (S2 (nn s) fun p q => ∑ i ∈ range (bsz s b), ∑ g ∈ range 4, if ga s g (bp s b i) (bq s b i) = p ∧ ga s g (bq s b i) (bp s b i) = q then ↑(bw s b i) / 4 * f p q else 0) = …
    refine sum_comm_cycle.trans (sum_congr rfl fun i hi => sum_comm_cycle.trans (sum_congr rfl fun k _ => ?_))
    --> i : ℕ;  hi : i ∈ range (bsz s b);  k : ℕ;  x✝ : k ∈ range 4
    --> ⊢ (∑ x ∈ range (nn s), ∑ y ∈ range (nn s), if ga s k (bp s b i) (bq s b i) = x ∧ ga s k (bq s b i) (bp s b i) = y then ↑(bw s b i) / 4 * f x y else 0) = ↑(bw s b i) / 4 * f (ga s k (bp s b i) (bq s b i)) (ga s k (bq s b i) (bp s b i))
    obtain ⟨p,q,_⟩ := A i (mem_range.1 hi)
    --> p : bp s b i < nn s;  q : bq s b i < nn s;  right✝ : mu s (bp s b i) + mu s (bq s b i) = 12 + b
    simp [ite_and, g k p q, g k q p]
  refine Eq.trans (b := ∑ b ∈ range 13, S2 (nn s) fun p q => if blk s p q = b then S2 (nn s) fun r t => if blk s r t = b then WW s p q r t * (∑ g ∈ range 4, z (ga s g p q) (ga s g q p) * z (ga s g r t) (ga s g t r)) / 2 else 0 else 0) ?_ ?_
  --> ⊢ (LW s fun p q r t => z p q * z r t) = ∑ b ∈ range 13, S2 (nn s) fun p q => if blk s p q = b then S2 (nn s) fun r t => if blk s r t = b then (WW s p q r t * ∑ g ∈ range 4, z (ga s g p q) (ga s g q p) * z (ga s g r t) (ga s g t r)) / 2 else 0 else 0
  · rw [LW, S4]; conv_rhs => unfold S2; rw [← sum_comm_cycle]
    --> ⊢ ∑ p ∈ range (nn s), ∑ q ∈ range (nn s), ∑ r ∈ range (nn s), ∑ t ∈ range (nn s), … = ∑ x ∈ range (nn s), ∑ y ∈ range (nn s), ∑ z_1 ∈ range 13, (fun p q => if blk s p q = z_1 then ∑ p_1 ∈ range (nn s), ∑ q_1 ∈ range (nn s), (fun r t => if blk s r t = z_1 then (WW s p q r t * ∑ g ∈ range 4, z (ga s g p q) (ga s g q p) * z (ga s g r t) (ga s g t r)) / 2 else 0) p_1 q_1 else 0) x y
    refine sum_congr rfl fun p hp => sum_congr rfl fun q hq => ?_
    --> p : ℕ;  hp : p ∈ range (nn s);  q : ℕ;  hq : q ∈ range (nn s)  ⊢ … = ∑ z_1 ∈ range 13, … p q
    simp only [sum_ite_eq]; rw [mem_range] at hp hq
    --> hp : p < nn s;  hq : q < nn s
    --> ⊢ … = if blk s p q ∈ range 13 then ∑ x ∈ range (nn s), ∑ x_1 ∈ range (nn s), if blk s x x_1 = blk s p q then (WW s p q x x_1 * ∑ g ∈ range 4, z (ga s g p q) (ga s g q p) * z (ga s g x x_1) (ga s g x_1 x)) / 2 else 0 else 0
    have Z {r t} (a : r ∈ range (nn s)) (b : t ∈ range (nn s)) := supp h hs hp hq (mem_range.1 a) (mem_range.1 b)
    --> Z : ∀ {r t : ℕ}, r ∈ range (nn s) → t ∈ range (nn s) → ¬(blk s p q = blk s r t ∧ blk s p q < 13) → WW s p q r t = 0
    split_ifs with k
    --> k : blk s p q ∈ range 13
    --> ⊢ ∑ r ∈ range (nn s), ∑ t ∈ range (nn s), (WW s p q r t * ∑ g ∈ range 4, z (ga s g p q) (ga s g q p) * z (ga s g r t) (ga s g t r)) / 2 = ∑ x ∈ range (nn s), ∑ x_1 ∈ range (nn s), if blk s x x_1 = blk s p q then (WW s p q x x_1 * ∑ g ∈ range 4, z (ga s g p q) (ga s g q p) * z (ga s g x x_1) (ga s g x_1 x)) / 2 else 0
    · refine sum_congr rfl fun r a => sum_congr rfl fun t b => ?_
      --> r : ℕ;  a : r ∈ range (nn s);  t : ℕ;  b : t ∈ range (nn s)
      --> ⊢ … = if blk s r t = blk s p q then (WW s p q r t * ∑ g ∈ range 4, z (ga s g p q) (ga s g q p) * z (ga s g r t) (ga s g t r)) / 2 else 0
      split_ifs with x; rfl; /-> x : ¬blk s r t = blk s p q  ⊢ (WW s p q r t * ∑ g ∈ range 4, z (ga s g p q) (ga s g q p) * z (ga s g r t) (ga s g t r)) / 2 = 0 -/ simp [Z a b fun h => x h.1.symm]
    --> k : blk s p q ∉ range 13
    --> ⊢ ∑ r ∈ range (nn s), ∑ t ∈ range (nn s), (WW s p q r t * ∑ g ∈ range 4, z (ga s g p q) (ga s g q p) * z (ga s g r t) (ga s g t r)) / 2 = 0
    · exact sum_eq_zero fun r a => sum_eq_zero fun t b => by simp [Z a b fun h => k (mem_range.2 h.2)]
  --> ⊢ (∑ b ∈ range 13, S2 (nn s) fun p q => if blk s p q = b then S2 (nn s) fun r t => if blk s r t = b then (WW s p q r t * ∑ g ∈ range 4, z (ga s g p q) (ga s g q p) * z (ga s g r t) (ga s g t r)) / 2 else 0 else 0) = …
  refine sum_congr rfl fun b hb => ?_
  --> b : ℕ;  hb : b ∈ range 13  ⊢ (S2 (nn s) …) = …
  simp only [cov (mem_range.1 hb), quad]
  refine Eq.trans (sum_congr rfl fun i _ => ?_) sum_comm_cycle
  --> i : ℕ;  x✝ : i ∈ range (bsz s b)  ⊢ (long)
  simp only [mul_sum (range (bsz s b))]; rw [sum_comm]; refine sum_congr rfl fun j _ => ?_
  --> j : ℕ;  x✝ : j ∈ range (bsz s b)  ⊢ (long)
  simp only [fG, s4]; norm_num [ga, chi, M.inv]; ring
theorem domA (h : Lo.Facts) (hs : s < 2) {b c} (hb : b < 13) (hc : c < 4) (n : ¬(0 < b ∧ c%2 = 1)) (y : ℕ → ℝ) : ∃ d : ℕ → ℝ, quad (bsz s b) (fG s b c) y ≤ 2 * ∑ i ∈ range (bsz s b), d i * y i - quad (bsz s b) (fF s b c) d := by
  have H := h.2.2.2.2.2.2.2.1.2 s hs (b/4) (by omega) (b%4) (by omega) c hc
  simp only [Nat.div_add_mod'] at H
  --> H : 0 < b ∧ c % 2 = 1 ∨ (∀ i < bsz s b, kr (rid s b c i) 0 = s ∧ kr (rid s b c i) 1 = b ∧ kr (rid s b c i) 2 = c ∧ kr (rid s b c i) 3 = i) ∧ (∀ i < nz s b c, c % 2 = 1 ∧ mir s (bp s b i) = bp s b i ∧ mir s (bq s b i) = bq s b i) ∧ (psd (bsz s b) fun i j => FD (rid s b c i) j - if i = j then 1e-9 else 0) ∧ psd (bsz s b) fun i j => FD (rid s b c i) j - fM s b c i j
  obtain ⟨R,Z,H1,H2⟩ := H.resolve_left n
  --> R : ∀ i < bsz s b, kr (rid s b c i) 0 = s ∧ kr (rid s b c i) 1 = b ∧ kr (rid s b c i) 2 = c ∧ kr (rid s b c i) 3 = i
  --> Z : ∀ i < nz s b c, c % 2 = 1 ∧ mir s (bp s b i) = bp s b i ∧ mir s (bq s b i) = bq s b i
  --> H1 : psd (bsz s b) fun i j => FD (rid s b c i) j - if i = j then 1e-9 else 0
  --> H2 : psd (bsz s b) fun i j => FD (rid s b c i) j - fM s b c i j
  clear H
  have Q (n y) : quad n (fG s b c) y = quad n (fun i j => if j ≤ i then fK s b c i j else 0) y := by
    have S (f : ℕ → ℕ → ℝ) : quad n f y = quad n (fun i j => f i j + f j i) y / 2 := by
      have : quad n (fun i j => f j i) y = quad n f y := sum_comm.trans (sum_congr rfl fun _ _ => sum_congr rfl fun _ _ => by ring)
      rw [quad_add, this]; /-> ⊢ quad n f y = (quad n f y + quad n f y) / 2 -/ ring
    refine (S _).trans (Eq.trans ?_ (S _).symm); congr 2; funext i j
    --> i j : ℕ
    --> ⊢ fG s b c i j + fG s b c j i = (if j ≤ i then fK s b c i j else 0) + if i ≤ j then fK s b c j i else 0
    rcases lt_trichotomy i j with x|x|x
    --> x : i < j
    · simp [fK, x.le, not_le.2 x, x.ne', add_comm]
    --> x : i = j
    · simp [fK, x]
    --> x : j < i
    · simp [fK, x.le, not_le.2 x, x.ne']
  have F {i j} (x : i < bsz s b) (y : j < bsz s b) : FD (rid s b c i) j = fF s b c i j := by simp only [FD, R i x, if_pos y]
  have K {i} (x : i < bsz s b) (j) : KD (rid s b c i) j = if j ≤ i then fK s b c i j else 0 := by simp only [KD, R i x]
  have N {i} (x : i < nz s b c) (j) : fF s b c i j = if i = j then 0.000000002 else 0 := by
    obtain ⟨o,p,q⟩ := Z (min i j) (by omega)
    --> o : c % 2 = 1;  p : mir s (bp s b (min i j)) = bp s b (min i j)
    --> q : mir s (bq s b (min i j)) = bq s b (min i j)
    have : ∑ g ∈ range 4, chi c g * gE s b g (max i j) (min i j) = 0 := by
      obtain rfl|rfl : c = 1 ∨ c = 3 := by omega
      --> ⊢ ∑ g ∈ range 4, chi 1 g * gE s b g (max i j) (min i j) = 0
      all_goals simp [s4, gE_eq, fE, ga, chi, p, q] <;> ring
    rw [fF, this]; /-> ⊢ (4 * 0 + if i = j then 2e-9 else 0) = if i = j then 2e-9 else 0 -/ simp
  have HH {j i} (x : j < bsz s b) (y : i < bsz s b) : HD (rid s b c j) i = ∑ l ∈ range (bsz s b), (if l ≤ i then fK s b c i l else 0) * fF s b c j l := by
    simp only [HD, R j x, fH, if_pos y]
    --> ⊢ (if j < nz s b c then KD (rid s b c i) j * 2e-9 else dH (rid s b c j) (rid s b c i) (i + 1)) = …
    by_cases z : j < nz s b c
    --> z : j < nz s b c
    · simp only [if_pos z, N z, K y, mul_ite, mul_zero, sum_ite_eq, mem_range, if_pos x]
    --> z : ¬j < nz s b c
    simp only [if_neg z, dH, ite_mul, zero_mul, ← sum_filter]
    --> ⊢ ∑ k ∈ range (i + 1), KD (rid s b c i) k * FD (rid s b c j) k = ∑ a ∈ range (bsz s b) with a ≤ i, fK s b c i a * fF s b c j a
    refine sum_congr (by ext; simp only [mem_filter, mem_range]; omega) fun l hl => ?_
    --> l : ℕ;  hl : l ∈ {a ∈ range (bsz s b) | a ≤ i}
    --> ⊢ KD (rid s b c i) l * FD (rid s b c j) l = fK s b c i l * fF s b c j l
    rw [mem_filter, mem_range] at hl; /-> hl : l < bsz s b ∧ l ≤ i -/ rw [K y, if_pos hl.2, F x hl.1]
  rw [Q]
  --> ⊢ ∃ d, quad (bsz s b) (fun i j => if j ≤ i then fK s b c i j else 0) y ≤ …
  refine dom (ε := 0.000000001) (by norm_num) (psd_congr H1 fun i x j y => by simp only [F x y]) (psd_congr H2 fun i x j y => ?_) _
  --> i : ℕ;  x : i < bsz s b;  j : ℕ;  y : j < bsz s b
  --> ⊢ FD (rid s b c i) j - fM s b c i j = fF s b c i j - ∑ k ∈ range (bsz s b), fF s b c i k * ∑ l ∈ range (bsz s b), (if l ≤ k then fK s b c k l else 0) * fF s b c j l
  rw [F x y]; congr 1
  --> ⊢ fM s b c i j = …
  by_cases z : i < nz s b c
  --> z : i < nz s b c
  · rw [fM, if_pos z, HH y x]; /-> ⊢ 2e-9 * ∑ l ∈ range (bsz s b), (if l ≤ i then fK s b c i l else 0) * fF s b c j l = … -/ conv_rhs => rw [sum_eq_single_of_mem i (mem_range.2 x) (by intro k _ n; rw [N z, if_neg n.symm, zero_mul]), N z, if_pos rfl]
  --> z : ¬i < nz s b c
  rw [fM, if_neg z]; /-> ⊢ dM (rid s b c i) (rid s b c j) (bsz s b) = … -/ exact sum_congr rfl fun k hk => by rw [F x (mem_range.1 hk), HH y (mem_range.1 hk)]
theorem domB (h : Lo.Facts) (hs : s < 2) {b c} (hb : b < 13) (hc : c < 4) (y : ℕ → ℝ) : ∃ d : ℕ → ℝ, quad (bsz s b) (fG s b c) y ≤ 2 * ∑ i ∈ range (bsz s b), d i * y i - quad (bsz s b) (fF s b c) d := by
  by_cases n : 0 < b ∧ c%2 = 1
  swap; /-> n : ¬(0 < b ∧ c % 2 = 1) -/ exact domA h hs hb hc n y
  --> n : 0 < b ∧ c % 2 = 1
  have H := (h.2.2.2.2.2.2.2.1.1 s hs b hb).resolve_left (by omega)
  --> H : ∀ i < bsz s b, ∀ j < bsz s b, ∀ g < 2, fE s b (g + 2) i j = 0 ∧ ∀ h < 2, Wg s b g (h + 2) i j = 0 ∧ Wg s b (g + 2) h i j = 0
  have A : quad (bsz s b) (fG s b c) = quad (bsz s b) (fG s b (c-1)) := funext fun x => sum_congr rfl fun i a => sum_congr rfl fun j d => by
    --> x : ℕ → ℝ;  i : ℕ;  a : i ∈ range (bsz s b);  j : ℕ;  d : j ∈ range (bsz s b)
    --> ⊢ x i * fG s b c i j * x j = x i * fG s b (c - 1) i j * x j
    have k (g h) (x : g<2) (y : h<2) := (H i (mem_range.1 a) j (mem_range.1 d) g x).2 h y
    --> k : ∀ (g h : ℕ), g < 2 → h < 2 → Wg s b g (h + 2) i j = 0 ∧ Wg s b (g + 2) h i j = 0
    have k1 := k 0 0 (by omega) (by omega); have k2 := k 0 1 (by omega) (by omega); have k3 := k 1 0 (by omega) (by omega); have k4 := k 1 1 (by omega) (by omega)
    --> k1 : Wg s b 0 (0 + 2) i j = 0 ∧ Wg s b (0 + 2) 0 i j = 0
    --> k2 : Wg s b 0 (1 + 2) i j = 0 ∧ Wg s b (0 + 2) 1 i j = 0
    --> k3 : Wg s b 1 (0 + 2) i j = 0 ∧ Wg s b (1 + 2) 0 i j = 0
    --> k4 : Wg s b 1 (1 + 2) i j = 0 ∧ Wg s b (1 + 2) 1 i j = 0
    simp only [Wg, Nat.reduceAdd, zero_add] at k1 k2 k3 k4
    --> k4 : WW s (ga s 1 (bp s b i) (bq s b i)) (ga s 1 (bq s b i) (bp s b i)) (ga s 3 (bp s b j) (bq s b j)) (ga s 3 (bq s b j) (bp s b j)) = 0 ∧ WW s (ga s 3 (bp s b i) (bq s b i)) (ga s 3 (bq s b i) (bp s b i)) (ga s 1 (bp s b j) (bq s b j)) (ga s 1 (bq s b j) (bp s b j)) = 0
    --> k1 : WW s (ga s 0 (bp s b i) (bq s b i)) (ga s 0 (bq s b i) (bp s b i)) (ga s 2 (bp s b j) (bq s b j)) (ga s 2 (bq s b j) (bp s b j)) = 0 ∧ WW s (ga s 2 (bp s b i) (bq s b i)) (ga s 2 (bq s b i) (bp s b i)) (ga s 0 (bp s b j) (bq s b j)) (ga s 0 (bq s b j) (bp s b j)) = 0
    --> k2 : WW s (ga s 0 (bp s b i) (bq s b i)) (ga s 0 (bq s b i) (bp s b i)) (ga s 3 (bp s b j) (bq s b j)) (ga s 3 (bq s b j) (bp s b j)) = 0 ∧ WW s (ga s 2 (bp s b i) (bq s b i)) (ga s 2 (bq s b i) (bp s b i)) (ga s 1 (bp s b j) (bq s b j)) (ga s 1 (bq s b j) (bp s b j)) = 0
    --> k3 : WW s (ga s 1 (bp s b i) (bq s b i)) (ga s 1 (bq s b i) (bp s b i)) (ga s 2 (bp s b j) (bq s b j)) (ga s 2 (bq s b j) (bp s b j)) = 0 ∧ WW s (ga s 3 (bp s b i) (bq s b i)) (ga s 3 (bq s b i) (bp s b i)) (ga s 0 (bp s b j) (bq s b j)) (ga s 0 (bq s b j) (bp s b j)) = 0
    simp only [fG, s4, k1, k2, k3, k4]
    obtain rfl|rfl : c = 1 ∨ c = 3 := by omega
    all_goals simp [chi]
  have B : quad (bsz s b) (fF s b c) = quad (bsz s b) (fF s b (c-1)) := funext fun x => sum_congr rfl fun i a => sum_congr rfl fun j d => by
    --> x : ℕ → ℝ;  i : ℕ;  a : i ∈ range (bsz s b);  j : ℕ;  d : j ∈ range (bsz s b)
    --> ⊢ x i * fF s b c i j * x j = x i * fF s b (c - 1) i j * x j
    rw [mem_range] at a d
    --> a : i < bsz s b;  d : j < bsz s b
    have k (g) (x : g<2) := (H (max i j) (by omega) (min i j) (by omega) g x).1
    --> k : ∀ g < 2, fE s b (g + 2) (max i j) (min i j) = 0
    have k1 := k 0 (by omega); have k2 := k 1 (by omega)
    --> k1 : fE s b (0 + 2) (max i j) (min i j) = 0;  k2 : fE s b (1 + 2) (max i j) (min i j) = 0
    simp only [Nat.reduceAdd, zero_add] at k1 k2
    --> k2 : fE s b 3 (max i j) (min i j) = 0;  k1 : fE s b 2 (max i j) (min i j) = 0
    simp only [fF, s4, gE_eq, k1, k2]
    --> ⊢ x i * (4 * (chi c 0 * fE s b 0 (max i j) (min i j) + chi c 1 * fE s b 1 (max i j) (min i j) + chi c 2 * 0 + chi c 3 * 0) + if i = j then 2e-9 else 0) * x j = x i * (4 * (chi (c - 1) 0 * fE s b 0 (max i j) (min i j) + chi (c - 1) 1 * fE s b 1 (max i j) (min i j) + chi (c - 1) 2 * 0 + chi (c - 1) 3 * 0) + if i = j then 2e-9 else 0) * x j
    obtain rfl|rfl : c = 1 ∨ c = 3 := by omega
    --> ⊢ x i * (4 * (chi 1 0 * fE s b 0 (max i j) (min i j) + chi 1 1 * fE s b 1 (max i j) (min i j) + chi 1 2 * 0 + chi 1 3 * 0) + if i = j then 2e-9 else 0) * x j = x i * (4 * (chi (1 - 1) 0 * fE s b 0 (max i j) (min i j) + chi (1 - 1) 1 * fE s b 1 (max i j) (min i j) + chi (1 - 1) 2 * 0 + chi (1 - 1) 3 * 0) + if i = j then 2e-9 else 0) * x j
    all_goals simp [chi]
  rw [A,B]; /-> ⊢ ∃ d, quad (bsz s b) (fG s b (c - 1)) y ≤ … - quad (bsz s b) (fF s b (c - 1)) d -/ exact domA h hs hb (by omega) (by omega) y
theorem twobody (e : Er.Facts) (h : Lo.Facts) (hs : s < 2) {u : Config 2 → ℝ} (hu : Trial u) :
    LW s (fun p q r t => (∫ x, pf s p q x * u x) * ∫ x, pf s r t x * u x) ≤ ∫ x, 1/‖x 0 - x 1‖ * u x^2 := by
  rw [LW_eq h hs fun p q => ∫ x, pf s p q x * u x]
  --> ⊢ (∑ b ∈ range 13, ∑ c ∈ range 4, quad (bsz s b) (fG s b c) fun i => ∑ g ∈ range 4, chi c g * ∫ (x : Config 2), pf s (ga s g (bp s b i) (bq s b i)) (ga s g (bq s b i) (bp s b i)) x * u x) ≤ …
  have D (b c) : ∃ d : ℕ → ℝ, b < 13 → c < 4 → quad (bsz s b) (fG s b c) (fun i => ∫ x, FF s b c i x * u x) ≤ 2 * ∑ i ∈ range (bsz s b), d i * (∫ x, FF s b c i x * u x) - quad (bsz s b) (fF s b c) d := by
    by_cases k : b < 13 ∧ c < 4
    swap; /-> k : ¬(b < 13 ∧ c < 4) -/ exact ⟨0, fun a b => (k ⟨a,b⟩).elim⟩
    --> k : b < 13 ∧ c < 4
    exact (domB h hs k.1 k.2 _).imp fun _ h _ _ => h
  choose d D using D
  --> d : ℕ → ℕ → ℕ → ℝ
  --> D : ∀ (b c : ℕ), b < 13 → c < 4 → … ≤ (2 * ∑ i ∈ range (bsz s b), d b c i * …) - quad (bsz s b) (fF s b c) (d b c)
  have B := baz (f := fun x => ∑ k ∈ (range 13).sigma fun b => range 4 ×ˢ range (bsz s b), d k.1 k.2.1 k.2.2 * FF s k.1 k.2.1 k.2.2 x) (Trial.sum _ fun _ _ => by fun_prop) hu
  rw [O_s _ _ (fun _ => FF_t ..) hu, Bz_s _ _ _ _ (fun _ => FF_t ..) fun _ => FF_t ..] at B
  refine le_trans ?_ B
  --> ⊢ … ≤ (2 * ∑ i ∈ (range 13).sigma fun b => range 4 ×ˢ range (bsz s b), d i.fst i.snd.1 i.snd.2 * ∫ (x : Config 2), FF s i.fst i.snd.1 i.snd.2 x * u x) - ∑ i ∈ (range 13).sigma fun b => range 4 ×ˢ range (bsz s b), ∑ j ∈ (range 13).sigma fun b => range 4 ×ˢ range (bsz s b), d i.fst i.snd.1 i.snd.2 * Bz (FF s i.fst i.snd.1 i.snd.2) (FF s j.fst j.snd.1 j.snd.2) * d j.fst j.snd.1 j.snd.2
  simp only [sum_sigma, sum_product]
  --> ⊢ … ≤ (2 * ∑ x ∈ range 13, ∑ x_1 ∈ range 4, ∑ x_2 ∈ range (bsz s x), d x x_1 x_2 * ∫ (x_3 : Config 2), FF s x x_1 x_2 x_3 * u x_3) - ∑ x ∈ range 13, ∑ x_1 ∈ range 4, ∑ x_2 ∈ range (bsz s x), ∑ x_3 ∈ range 13, ∑ x_4 ∈ range 4, ∑ x_5 ∈ range (bsz s x_3), d x x_1 x_2 * Bz (FF s x x_1 x_2) (FF s x_3 x_4 x_5) * d x_3 x_4 x_5
  rw [mul_sum, ← sum_sub_distrib]; refine sum_le_sum fun b hb => ?_
  --> b : ℕ;  hb : b ∈ range 13
  --> ⊢ (∑ c ∈ range 4, …) ≤ (2 * ∑ x ∈ range 4, ∑ x_1 ∈ range (bsz s b), d b x x_1 * ∫ (x_2 : Config 2), FF s b x x_1 x_2 * u x_2) - ∑ x ∈ range 4, ∑ x_1 ∈ range (bsz s b), ∑ x_2 ∈ range 13, ∑ x_3 ∈ range 4, ∑ x_4 ∈ range (bsz s x_2), d b x x_1 * Bz (FF s b x x_1) (FF s x_2 x_3 x_4) * d x_2 x_3 x_4
  rw [mul_sum, ← sum_sub_distrib]; refine sum_le_sum fun c hc => ?_
  --> c : ℕ;  hc : c ∈ range 4
  --> ⊢ (quad (bsz s b) (fG s b c) …) ≤ (2 * ∑ x ∈ range (bsz s b), d b c x * ∫ (x_1 : Config 2), FF s b c x x_1 * u x_1) - ∑ x ∈ range (bsz s b), ∑ x_1 ∈ range 13, ∑ x_2 ∈ range 4, ∑ x_3 ∈ range (bsz s x_1), d b c x * Bz (FF s b c x) (FF s x_1 x_2 x_3) * d x_1 x_2 x_3
  have b1 := mem_range.1 hb; have c1 := mem_range.1 hc
  --> b1 : b < 13;  c1 : c < 4
  refine le_trans (le_of_eq (congrArg _ (funext fun i => (O_s _ _ (fun _ => pf_t ..) hu).symm))) ((D b c b1 c1).trans (sub_le_sub_left (sum_le_sum fun i hi => ?_) _))
  --> i : ℕ;  hi : i ∈ range (bsz s b)
  --> ⊢ ∑ x ∈ range 13, ∑ x_1 ∈ range 4, ∑ x_2 ∈ range (bsz s x), d b c i * Bz (FF s b c i) (FF s x x_1 x_2) * d x x_1 x_2 ≤ ∑ j ∈ range (bsz s b), d b c i * fF s b c i j * d b c j
  rw [mem_range] at hi
  --> hi : i < bsz s b
  rw [sum_eq_single_of_mem b hb fun b' x n => sum_eq_zero fun c' y => sum_eq_zero fun j z => by simp [FF_B e h hs b1 (mem_range.1 x) c1 (mem_range.1 y) hi (mem_range.1 z), n.symm],
    sum_eq_single_of_mem c hc fun c' y n => sum_eq_zero fun j z => by simp [FF_B e h hs b1 b1 c1 (mem_range.1 y) hi (mem_range.1 z), n.symm]]
  --> ⊢ ∑ x ∈ range (bsz s b), d b c i * Bz (FF s b c i) (FF s b c x) * d b c x ≤ …
  refine sum_le_sum fun j hj => ?_
  --> j : ℕ;  hj : j ∈ range (bsz s b)
  --> ⊢ d b c i * Bz (FF s b c i) (FF s b c j) * d b c j ≤ d b c i * fF s b c i j * d b c j
  rw [mem_range] at hj
  --> hj : j < bsz s b
  have E : Bz (FF s b c i) (FF s b c j) = Bz (FF s b c (max i j)) (FF s b c (min i j)) := by
    rcases le_total i j with k|k <;> simp only [max_eq_left, max_eq_right, min_eq_left, min_eq_right, k, Bz, mul_comm]
  rw [E, FF_B e h hs b1 b1 c1 c1 (by omega) (by omega), if_pos ⟨rfl,rfl⟩, fF, gE_eq]
  --> ⊢ d b c i * (4 * ∑ g ∈ range 4, chi c g * fE s b g (max i j) (min i j)) * d b c j ≤ d b c i * (4 * ∑ g ∈ range 4, chi c g * fE s b g (max i j) (min i j) + if i = j then 2e-9 else 0) * d b c j
  split_ifs with k
  --> k : i = j  ⊢ … ≤ d b c i * (… + 2e-9) * d b c j
  · subst k; push_cast; /-> hj : i < bsz s b;  E : Bz (FF s b c i) (FF s b c i) = Bz (FF s b c (max i i)) (FF s b c (min i i))  ⊢ d b c i * (4 * ∑ g ∈ range 4, chi c g * fE s b g (max i i) (min i i)) * d b c i ≤ d b c i * (4 * ∑ g ∈ range 4, chi c g * fE s b g (max i i) (min i i) + 2e-9) * d b c i -/ nlinarith [sq_nonneg (d b c i)]
  --> k : ¬i = j  ⊢ … ≤ d b c i * (… + 0) * d b c j
  · simp
theorem lower (e : Er.Facts) (o : On.Facts) (h : Lo.Facts) (hs : s < 2) : Elo s ≤ (molecule 9 5 (nuc (s+4))).groundEnergy := by
  refine (regular_molecule _ _ _).le_groundEnergy_iff_states.2 fun ψ ⟨a,b,P,N⟩ => ?_
  --> ψ : (Fin 9 → Space) → ℝ;  x✝ : (molecule 9 5 (nuc (↑s + 4))).IsState ψ;  a : ContDiff ℝ (↑⊤) ψ
  --> b : HasCompactSupport ψ;  P : (molecule 9 5 (nuc (↑s + 4))).Allowed ψ
  --> N : ∫ (x : Fin 9 → Space), ψ x ^ 2 = 1  ⊢ Elo s ≤ (molecule 9 5 (nuc (↑s + 4))).energy ψ
  have T : Test ψ := ⟨a,b⟩
  have M := mirM h hs
  --> M : Mir (nn s) (mir s)
  obtain ⟨m,γ,Γ⟩ := exists_car M P T.rapid N (fun p => (orb_t s p).rapid) (orb_o e (by omega)).overlap
  --> m : CAR (nn s)
  --> γ : ∀ p < nn s, ∀ q < nn s, m.γ p q = ∑ s_1 ∈ range 2, (spinRdm₁ 5 ψ s_1 (orb s p) (orb s q) + spinRdm₁ 5 ψ s_1 (orb s (mir s p)) (orb s (mir s q))) / 2
  --> Γ : ∀ p < nn s, ∀ q < nn s, ∀ u < nn s, ∀ v < nn s, m.Γ p q u v = ∑ s_1 ∈ range 2, ∑ t ∈ range 2, (zz (mir s) (fun a b c d => spinRdm₂ 5 ψ s_1 t (orb s a) (orb s b) (orb s c) (orb s d)) p q u v + zz (mir s) (fun a b c d => spinRdm₂ 5 ψ s_1 t (orb s a) (orb s b) (orb s c) (orb s d)) (mir s p) (mir s q) (mir s u) (mir s v)) / 2
  obtain ⟨K1,K2,K3⟩ := h.2.2.2.2.2.1 s hs
  --> K1 : psd (nn s) fun i j => 2 * KH s i j - k1 s i j - k1 s (mir s i) (mir s j)
  --> K2 : ∀ p < nn s, ∀ q < nn s, KH s (mir s p) (mir s q) = KH s p q ∧ (mu s p = mu s q ∨ KH s p q = 0)
  --> K3 : Elo s ≤ 7 * (↑s + 4) / 3.375 - 9 * kap s ^ 2 / 2 - c0 s
  have A1 : tr2 (range (nn s)) (k1 s) m.γ ≤ tr2 (range (nn s)) (KH s) m.γ := by
    have x := m.gP _ _ K1
    --> x : 0 ≤ tr2 (range (nn s)) (fun i j => 2 * KH s i j - k1 s i j - k1 s (mir s i) (mir s j)) m.γ
    have y : ∑ p ∈ range (nn s), ∑ q ∈ range (nn s), k1 s (mir s p) (mir s q) * m.γ p q = tr2 (range (nn s)) (k1 s) m.γ := by
      refine Eq.trans (sum_congr rfl fun p hp => sum_congr rfl fun q hq => ?_) (S2m M _)
      --> p : ℕ;  hp : p ∈ range (nn s);  q : ℕ;  hq : q ∈ range (nn s)
      --> ⊢ k1 s (mir s p) (mir s q) * m.γ p q = k1 s (mir s p) (mir s q) * m.γ (mir s p) (mir s q)
      rw [mem_range] at hp hq; /-> hp : p < nn s;  hq : q < nn s  ⊢ k1 s (mir s p) (mir s q) * m.γ p q = (fun q => k1 s (mir s p) (mir s q) * m.γ (mir s p) (mir s q)) q -/ simp only [γ, hp, hq, M.lt, M.inv, add_comm]
    simp only [tr2, sub_mul, sum_sub_distrib, mul_assoc, ← mul_sum, Nat.cast_ofNat] at x y ⊢; /-> y : … = ∑ i ∈ range (nn s), ∑ j ∈ range (nn s), k1 s i j * m.γ i j;  x : 0 ≤ 2 * ∑ i ∈ range (nn s), ∑ i_1 ∈ range (nn s), KH s i i_1 * m.γ i i_1 - ∑ x ∈ range (nn s), ∑ x_1 ∈ range (nn s), k1 s x x_1 * m.γ x x_1 - ∑ x ∈ range (nn s), ∑ x_1 ∈ range (nn s), k1 s (mir s x) (mir s x_1) * m.γ x x_1  ⊢ ∑ i ∈ range (nn s), ∑ j ∈ range (nn s), k1 s i j * m.γ i j ≤ ∑ i ∈ range (nn s), ∑ j ∈ range (nn s), KH s i j * m.γ i j -/ linarith
  have A2 : tr2 (range (nn s)) (KH s) m.γ = ∑ t ∈ range 2, tr2 (range (nn s)) (KH s) fun p q => spinRdm₁ 5 ψ t (orb s p) (orb s q) := by
    let f (p q) := ∑ t ∈ range 2, KH s p q * spinRdm₁ 5 ψ t (orb s p) (orb s q)
    trans ∑ p ∈ range (nn s), ∑ q ∈ range (nn s), (f p q + f (mir s p) (mir s q))/2
    --> ⊢ tr2 (range (nn s)) (KH s) m.γ = ∑ p ∈ range (nn s), ∑ q ∈ range (nn s), (f p q + f (mir s p) (mir s q)) / 2
    · refine sum_congr rfl fun p hp => sum_congr rfl fun q hq => ?_
      --> p : ℕ;  hp : p ∈ range (nn s);  q : ℕ;  hq : q ∈ range (nn s)
      --> ⊢ KH s p q * m.γ p q = (f p q + f (mir s p) (mir s q)) / 2
      rw [mem_range] at hp hq; simp only [γ, hp, hq, f, (K2 p hp q hq).1, sum_range_succ, sum_range_zero]; /-> hp : p < nn s;  hq : q < nn s  ⊢ (long) -/ ring
    --> ⊢ ∑ p ∈ range (nn s), ∑ q ∈ range (nn s), (f p q + f (mir s p) (mir s q)) / 2 = …
    simp only [← sum_div, sum_add_distrib, S2m M f, add_self_div_two]; /-> ⊢ ∑ x ∈ range (nn s), ∑ x_1 ∈ range (nn s), f x x_1 = … -/ exact sum_comm_cycle
  have A3 (t) := lift_spin (up := 5) (t := range (nn s)) (M := fun p q => -KH s p q) (e := -(kap s^2/2)) t (by norm_num) T (vv_w (s+4)) (fun p _ => (orb_t s p).rapid) fun u hu => by
    --> t : ℕ;  u : Space → ℝ;  hu : Test u
    --> ⊢ -(kap s ^ 2 / 2) * ∫ (y : Space), u y ^ 2 ≤ form₁ (vv (↑s + 4)) u u + ∑ a ∈ range (nn s), ∑ b ∈ range (nn s), -KH s a b * ((∫ (y : Space), orb s a y * u y) * ∫ (y : Space), orb s b y * u y)
    have := onebody e o hs (fun p hp q hq => by simpa using (K2 p hp q hq).2) hu.trial
    --> this : (quad (nn s) (KH s) fun p => OO (orb s p) u) ≤ form₁ (vv (↑s + 4)) u u + kap s ^ 2 / 2 * OO u u
    simp only [quad, OO, mul_comm _ (KH _ _ _), mul_assoc, sq, neg_mul, sum_neg_distrib] at this ⊢; /-> this : ∑ x ∈ range (nn s), ∑ j ∈ range (nn s), KH s x j * ((∫ (x_1 : Space), orb s x x_1 * u x_1) * ∫ (x : Space), orb s j x * u x) ≤ form₁ (vv (↑s + 4)) u u + kap s * kap s / 2 * ∫ (x : Space), u x * u x  ⊢ -(kap s * kap s / 2 * ∫ (y : Space), u y * u y) ≤ form₁ (vv (↑s + 4)) u u + -∑ x ∈ range (nn s), ∑ x_1 ∈ range (nn s), KH s x x_1 * ((∫ (y : Space), orb s x y * u y) * ∫ (y : Space), orb s x_1 y * u y) -/ linarith
  --> A3 : ∀ (t : ℕ), (↑(spinCount 9 5 t) * -(kap s ^ 2 / 2) * ∫ (x : Config 9), ψ x ^ 2) - ∑ a ∈ range (nn s), ∑ b ∈ range (nn s), -KH s a b * spinRdm₁ 5 ψ t (orb s a) (orb s b) ≤ ∑ i with spin 5 i = t, ((∫ (x : Config 9), gradSqOf i ψ x) / 2 + ∫ (x : Config 9), vv (↑s + 4) (x i) * ψ x ^ 2)
  have A4 := add_spins (A3 0) (A3 1)
  --> A4 : (↑(spinCount 9 5 0) * -(kap s ^ 2 / 2) * ∫ (x : Config 9), ψ x ^ 2) - ∑ a ∈ range (nn s), ∑ b ∈ range (nn s), -KH s a b * spinRdm₁ 5 ψ 0 (orb s a) (orb s b) + ((↑(spinCount 9 5 1) * -(kap s ^ 2 / 2) * ∫ (x : Config 9), ψ x ^ 2) - ∑ a ∈ range (nn s), ∑ b ∈ range (nn s), -KH s a b * spinRdm₁ 5 ψ 1 (orb s a) (orb s b)) ≤ ∑ i, ((∫ (x : Config 9), gradSqOf i ψ x) / 2 + ∫ (x : Config 9), vv (↑s + 4) (x i) * ψ x ^ 2)
  let G (t t' a b c d) := spinRdm₂ 5 ψ t t' (orb s a) (orb s b) (orb s c) (orb s d)
  let I := range (nn s) ×ˢ range (nn s)
  let L : (ℕ → ℕ → ℕ → ℕ → ℝ) →ₗ[ℝ] ℝ := ⟨⟨fun G => LW s (zz (mir s) G), fun x y => by
      --> x y : ℕ → ℕ → ℕ → ℕ → ℝ  ⊢ LW s (zz (mir s) (x + y)) = LW s (zz (mir s) x) + LW s (zz (mir s) y)
      simp only [LW, S4, ← sum_add_distrib]; refine S4e fun _ _ _ _ _ _ _ _ => ?_; simp only [s4, zz, zc, Pi.add_apply]; ring⟩, fun c x => by
      --> c : ℝ;  x : ℕ → ℕ → ℕ → ℕ → ℝ
      --> ⊢ { toFun := fun G => LW s (zz (mir s) G), map_add' := ⋯ }.toFun (c • x) = (RingHom.id ℝ) c • { toFun := fun G => LW s (zz (mir s) G), map_add' := ⋯ }.toFun x
      simp only [LW, S4, smul_eq_mul, RingHom.id_apply, mul_sum (range (nn s))]; refine S4e fun _ _ _ _ _ _ _ _ => ?_; simp only [s4, zz, zc, Pi.smul_apply, smul_eq_mul]; /-> x✝⁶ : x✝⁷ < nn s;  x✝⁴ : x✝⁵ < nn s;  x✝² : x✝³ < nn s;  x✝ : x✝¹ < nn s  ⊢ (long) -/ ring⟩
  have g (g) {p q} (a : p < nn s) (b : q < nn s) : ga s g p q < nn s := by unfold ga; split_ifs <;> simp only [a,b,M.lt]
  obtain ⟨V,hV⟩ : ∃ V : ℕ × ℕ → ℕ × ℕ → ℝ, ∀ G, ∑ x ∈ I, ∑ y ∈ I, V x y * G x.1 x.2 y.1 y.2 = L G := by
    let E (x y : ℕ × ℕ) (a b c d : ℕ) : ℝ := if (a,b) = x then if (c,d) = y then 1 else 0 else 0
    refine ⟨fun x y => L (E x y), fun G => ?_⟩
    --> G : ℕ → ℕ → ℕ → ℕ → ℝ  ⊢ ∑ x ∈ I, ∑ y ∈ I, (fun x y => L (E x y)) x y * G x.1 x.2 y.1 y.2 = L G
    have k (a b c d) (_ : a < nn s) (_ : b < nn s) (_ : c < nn s) (_ : d < nn s) : (∑ x ∈ I, ∑ y ∈ I, G x.1 x.2 y.1 y.2 • E x y) a b c d = G a b c d := by
      simp [Finset.sum_apply, E, I, ‹a < _›, ‹b < _›, ‹c < _›, ‹d < _›]
    trans L (∑ x ∈ I, ∑ y ∈ I, G x.1 x.2 y.1 y.2 • E x y)
    --> ⊢ … = L (∑ x ∈ I, ∑ y ∈ I, G x.1 x.2 y.1 y.2 • E x y)
    · simp only [map_sum, map_smul, smul_eq_mul, mul_comm]
    --> ⊢ L (∑ x ∈ I, ∑ y ∈ I, G x.1 x.2 y.1 y.2 • E x y) = L G
    refine S4e fun p a q b r c t d => ?_
    --> p : ℕ;  a : p < nn s;  q : ℕ;  b : q < nn s;  r : ℕ;  c : r < nn s;  t : ℕ;  d : t < nn s
    --> ⊢ (WW s p q r t * ∑ g ∈ range 4, zz (mir s) … (ga s g p q) (ga s g q p) (ga s g r t) (ga s g t r)) / 2 = (WW s p q r t * ∑ g ∈ range 4, zz (mir s) G (ga s g p q) (ga s g q p) (ga s g r t) (ga s g t r)) / 2
    simp (maxDischargeDepth := 5) only [zz, zc, k, g, a, b, c, d, M.lt]
  have B1 (t t') := lift_pairs (I := I) (M := V) (f := fun x => orb s x.1) (g := fun x => orb s x.2) (w := fun x => 1/‖x 0 - x 1‖) t t' P T (by fun_prop) (fun _ _ => ⟨(orb_t _ _).rapid, (orb_t _ _).rapid⟩) fun u hu _ => by
    --> t t' : ℕ;  u : (Fin 2 → Space) → ℝ;  hu : Test u;  x✝ : t = t' → Pauli 2 u
    --> ⊢ ∑ a ∈ I, ∑ b ∈ I, V a b * ((∫ (y : Fin 2 → Space), orb s a.1 (y 0) * orb s a.2 (y 1) * u y) * ∫ (y : Fin 2 → Space), orb s b.1 (y 0) * orb s b.2 (y 1) * u y) ≤ ∫ (y : Config 2), 1 / ‖y 0 - y 1‖ * u y ^ 2
    refine le_trans (le_of_eq ((hV fun a b c d => (∫ y, orb s a (y 0) * orb s b (y 1) * u y) * ∫ y, orb s c (y 0) * orb s d (y 1) * u y).trans (congrArg (LW s) ?_))) (twobody e h hs hu.trial)
    --> ⊢ (zz (mir s) fun a b c d => (∫ (y : Fin 2 → Space), orb s a (y 0) * orb s b (y 1) * u y) * ∫ (y : Fin 2 → Space), orb s c (y 0) * orb s d (y 1) * u y) = fun p q r t => (∫ (x : Config 2), pf s p q x * u x) * ∫ (x : Config 2), pf s r t x * u x
    have k (p q) : ∫ x, pf s p q x * u x = zc (mir s) (fun a b => ∫ y, orb s a (y 0) * orb s b (y 1) * u y) p q := by
      simp only [pf, zc, div_mul_eq_mul_div, integral_div, add_mul, sub_mul]
      simp (disch := fun_prop) only [integral_add, integral_sub]
    funext p q r t; simp only [k, zz, zc]; /-> x✝ : t✝ = t' → Pauli 2 u;  p q r : ℕ  ⊢ (long) -/ ring
  --> B1 : ∀ (t t' : ℕ), ∑ a ∈ I, ∑ b ∈ I, V a b * spinRdm₂ 5 ψ t t' (orb s a.1) (orb s a.2) (orb s b.1) (orb s b.2) ≤ ∑ i with spin 5 i = t, ∑ j with spin 5 j = t' ∧ j ≠ i, ∫ (x : Config 9), 1 / ‖![x i, x j] 0 - ![x i, x j] 1‖ * ψ x ^ 2
  have B2 : 2 * S4 (nn s) (fun p q r t => WW s p q r t * m.Γ p q r t) = ∑ t ∈ range 2, ∑ t' ∈ range 2, L (G t t') := by
    simp only [sum_range_succ, sum_range_zero, zero_add, L, LinearMap.coe_mk, AddHom.coe_mk, LW, S4, mul_sum, ← sum_add_distrib]
    refine S4e fun p a q b r c t d => ?_
    --> p : ℕ;  a : p < nn s;  q : ℕ;  b : q < nn s;  r : ℕ;  c : r < nn s;  t : ℕ;  d : t < nn s  ⊢ (long)
    have x := Γ p a q b r c t d; have y := Γ q b p a t d r c
    --> x : m.Γ p q r t = ∑ s_1 ∈ range 2, ∑ t_1 ∈ range 2, (zz (mir s) (fun a b c d => spinRdm₂ 5 ψ s_1 t_1 (orb s a) (orb s b) (orb s c) (orb s d)) p q r t + zz (mir s) (fun a b c d => spinRdm₂ 5 ψ s_1 t_1 (orb s a) (orb s b) (orb s c) (orb s d)) (mir s p) (mir s q) (mir s r) (mir s t)) / 2
    --> y : m.Γ q p t r = ∑ s_1 ∈ range 2, ∑ t_1 ∈ range 2, (zz (mir s) (fun a b c d => spinRdm₂ 5 ψ s_1 t_1 (orb s a) (orb s b) (orb s c) (orb s d)) q p t r + zz (mir s) (fun a b c d => spinRdm₂ 5 ψ s_1 t_1 (orb s a) (orb s b) (orb s c) (orb s d)) (mir s q) (mir s p) (mir s t) (mir s r)) / 2
    --> ⊢ (long)
    rw [m.Γs] at y
    --> y : m.Γ p q r t = …  ⊢ (long)
    simp only [sum_range_succ, sum_range_zero] at x y
    simp only [G, ga, Nat.reduceEqDiff, OfNat.ofNat_ne_zero, one_ne_zero, OfNat.ofNat_ne_one, if_true, if_false]
    linear_combination WW s p q r t * (x+y)
  have B3 := B2.trans_le (sum_le_sum fun t _ => sum_le_sum fun t' _ => (hV (G t t')).symm.trans_le (B1 t t'))
  --> B3 : (2 * S4 (nn s) fun p q r t => WW s p q r t * m.Γ p q r t) ≤ ∑ i ∈ range 2, ∑ i_1 ∈ range 2, ∑ i with spin 5 i = i, ∑ j with spin 5 j = i_1 ∧ j ≠ i, ∫ (x : Config 9), 1 / ‖![x i, x j] 0 - ![x i, x j] 1‖ * ψ x ^ 2
  rw [← sum_pairs_by_spin] at B3
  --> B3 : … ≤ ∑ i, ∑ j < i, ((∫ (x : Config 9), …) + ∫ (x : Config 9), 1 / ‖![x j, x i] 0 - ![x j, x i] 1‖ * ψ x ^ 2)
  have sy (i j : Fin 9) : (∫ x : Config 9, 1/‖x i - x j‖ * ψ x^2) + (∫ x : Config 9, 1/‖x j - x i‖ * ψ x^2) = 2 * ∫ x : Config 9, 1/‖x i - x j‖ * ψ x^2 := by simp only [fun x : Config 9 => norm_sub_rev (x j) (x i), two_mul]
  simp only [Matrix.cons_val_zero, Matrix.cons_val_one, sy, ← mul_sum] at B3
  --> B3 : … ≤ 2 * ∑ i, ∑ i_1 < i, ∫ (x : Config 9), 1 / ‖x i - x i_1‖ * ψ x ^ 2
  have En : (molecule 9 5 (nuc (s+4))).energy ψ = ∑ i, ((∫ x, gradSqOf i ψ x)/2 + ∫ x, vv (s+4) (x i) * ψ x^2) + (∑ i, ∑ j ∈ Iio i, ∫ x : Config 9, 1/‖x i - x j‖ * ψ x^2) + 7*(s+4)/3.375 := by
    rw [energy_eq (Weight.molecule _ _) T.trial]
    --> ⊢ ∑ i, (∫ (x : Config 9), gradSqOf i ψ x) / (2 * (molecule 9 5 (nuc (↑s + 4))).mass i) + ∫ (x : Fin 9 → Space), (molecule 9 5 (nuc (↑s + 4))).potential x * ψ x ^ 2 = …
    have V (y) : -((nuc (s+4)).map fun n => n.1 / ‖y - n.2‖).sum = vv (s+4) y := by simp [nuc, vv]
    have w (i : Fin 9) : Weight fun x : Config 9 => vv (s+4) (x i) := by unfold vv; /-> ⊢ Weight fun x => -(7 / ‖x i - cz (-1.227)‖ + (↑s + 4) / ‖x i - cz 2.148‖) -/ fun_prop
    simp only [molecule, coulomb, sub_eq_add_neg _ (List.sum _), V, nuc_r, add_mul _ _ (_^2), sum_mul, mul_one, sum_add_distrib]
    --> ⊢ ∑ x, (∫ (x_1 : Config 9), gradSqOf x ψ x_1) / 2 + ∫ (x : Fin 9 → Space), ∑ x_1, ∑ i < x_1, 1 / ‖x x_1 - x i‖ * ψ x ^ 2 + ∑ i, vv (↑s + 4) (x i) * ψ x ^ 2 + 7 * (↑s + 4) / 3.375 * ψ x ^ 2 = ((∑ x, (∫ (x_1 : Config 9), gradSqOf x ψ x_1) / 2 + ∑ x, ∫ (x_1 : Fin 9 → Space), vv (↑s + 4) (x_1 x) * ψ x_1 ^ 2) + …) + 7 * (↑s + 4) / 3.375
    simp (disch := (intros; (try unfold vv); fun_prop)) only [integral_add, integral_finsetSum]
    --> ⊢ … + (((∑ x, ∑ i < x, ∫ (a : Fin 9 → Space), 1 / ‖a x - a i‖ * ψ a ^ 2) + ∑ i, ∫ (a : Fin 9 → Space), vv (↑s + 4) (a i) * ψ a ^ 2) + ∫ (a : Fin 9 → Space), 7 * (↑s + 4) / 3.375 * ψ a ^ 2) = …
    rw [integral_const_mul, N]; /-> ⊢ … + (… + 7 * (↑s + 4) / 3.375 * 1) = … -/ ring
  have S := sos h hs m
  --> S : 0 ≤ c0 s + tr2 (range (nn s)) (k1 s) m.γ + S4 (nn s) fun p q r t => WW s p q r t * m.Γ p q r t
  simp only [N, spinCount, neg_mul, sum_neg_distrib, if_true, one_ne_zero, if_false] at A4
  --> A4 : ↑5 * -(kap s ^ 2 / 2) * 1 - -∑ x ∈ range (nn s), ∑ x_1 ∈ range (nn s), KH s x x_1 * spinRdm₁ 5 ψ 0 (orb s x) (orb s x_1) + (↑(9 - 5) * -(kap s ^ 2 / 2) * 1 - -∑ x ∈ range (nn s), ∑ x_1 ∈ range (nn s), KH s x x_1 * spinRdm₁ 5 ψ 1 (orb s x) (orb s x_1)) ≤ …
  simp only [sum_range_succ, sum_range_zero] at A2
  --> A2 : tr2 (range (nn s)) (KH s) m.γ = (0 + tr2 (range (nn s)) (KH s) fun p q => spinRdm₁ 5 ψ 0 (orb s p) (orb s q)) + tr2 (range (nn s)) (KH s) fun p q => spinRdm₁ 5 ψ 1 (orb s p) (orb s q)
  simp only [tr2] at A1 A2 S
  --> A1 : ∑ i ∈ range (nn s), ∑ j ∈ range (nn s), k1 s i j * m.γ i j ≤ ∑ i ∈ range (nn s), ∑ j ∈ range (nn s), KH s i j * m.γ i j
  --> S : 0 ≤ c0 s + ∑ i ∈ range (nn s), ∑ j ∈ range (nn s), k1 s i j * m.γ i j + …
  --> A2 : ∑ i ∈ range (nn s), ∑ j ∈ range (nn s), KH s i j * m.γ i j = 0 + ∑ x ∈ range (nn s), ∑ x_1 ∈ range (nn s), KH s x x_1 * spinRdm₁ 5 ψ 0 (orb s x) (orb s x_1) + ∑ x ∈ range (nn s), ∑ x_1 ∈ range (nn s), KH s x x_1 * spinRdm₁ 5 ψ 1 (orb s x) (orb s x_1)
  push_cast at A4 K3; rw [En]; /-> A4 : 5 * -(kap s ^ 2 / 2) * 1 - … + (4 * -(kap s ^ 2 / 2) * 1 - …) ≤ …  ⊢ Elo s ≤ (∑ i, ((∫ (x : Config 9), gradSqOf i ψ x) / 2 + ∫ (x : Fin 9 → Space), vv (↑s + 4) (x i) * ψ x ^ 2) + ∑ i, ∑ j < i, ∫ (x : Config 9), 1 / ‖x i - x j‖ * ψ x ^ 2) + 7 * (↑s + 4) / 3.375 -/ linarith
end W
end
end

-- Module Up
def Up.Facts : Prop :=
  (∀ «z» : ℕ, «z» < (2 : ℕ) → (∀ «I» : ℕ, «I» < (Numerics.«nd» «z») → ((∀ «k» : ℕ, «k» < (9 : ℕ) → (((Numerics.«det» «z» «I» «k») < ((2 : ℕ) * (Numerics.«nn» («z» + (2 : ℕ))))) ∧ (∀ «l» : ℕ, «l» < (9 : ℕ) → ((«k» = «l») ∨ ((Numerics.«det» «z» «I» «k») ≠ (Numerics.«det» «z» «I» «l»)))))) ∧ (((∑ «k» ∈ Finset.range (9 : ℕ), (if (((Numerics.«det» «z» «I» «k») % (2 : ℕ)) = (0 : ℕ)) then (1 : ℕ) else (0 : ℕ))) = (5 : ℕ)) ∧ ((∑ «k» ∈ Finset.range (9 : ℕ), (if (((Numerics.«det» «z» «I» «k») % (2 : ℕ)) = (1 : ℕ)) then (1 : ℕ) else (0 : ℕ))) = (4 : ℕ)))))) ∧
  (∀ «z» : ℕ, «z» < (2 : ℕ) → ((Numerics.«eT» «z») < (0 : ℝ))) ∧
  True
section
noncomputable section
namespace W
open QM Finset Numerics CI
-- memo
-- end memo
theorem hU_eq (z p q : ℕ) : form₁ (vv (z+4)) (orb (z+2) p) (orb (z+2) q) = hU z p q := by
  trans QQ (-1.227) 1 0 7 (orb (z+2) p) (orb (z+2) q) + QQ 2.148 0 0 (z+4) (orb (z+2) p) (orb (z+2) q)
  --> ⊢ … = QQ (-1.227) 1 0 7 (orb (z + 2) p) (orb (z + 2) q) + QQ 2.148 0 0 (↑z + 4) (orb (z + 2) p) (orb (z + 2) q)
  · rw [form_vv _ (orb_t _ _) (orb_t _ _)]; unfold QQ; /-> ⊢ TT (orb (z + 2) p) (orb (z + 2) q) - 7 * BB (-1.227) (orb (z + 2) p) (orb (z + 2) q) - (↑z + 4) * BB 2.148 (orb (z + 2) p) (orb (z + 2) q) = 1 * TT (orb (z + 2) p) (orb (z + 2) q) + 0 * OO (orb (z + 2) p) (orb (z + 2) q) - 7 * BB (-1.227) (orb (z + 2) p) (orb (z + 2) q) + (0 * TT (orb (z + 2) p) (orb (z + 2) q) + 0 * OO (orb (z + 2) p) (orb (z + 2) q) - (↑z + 4) * BB 2.148 (orb (z + 2) p) (orb (z + 2) q)) -/ ring
  --> ⊢ QQ (-1.227) 1 0 7 (orb (z + 2) p) (orb (z + 2) q) + QQ 2.148 0 0 (↑z + 4) (orb (z + 2) p) (orb (z + 2) q) = hU z p q
  simp only [orb, QQ_bo (fun _ => ex_p (z+2)), hU]; split_ifs with h
  --> h : mu (z + 2) p = mu (z + 2) q  ⊢ (long)
  · simp [BI, hA, hB, amu_eq, h, mul_add, sum_add_distrib]
  --> h : ¬mu (z + 2) p = mu (z + 2) q  ⊢ 0 + 0 = 0
  · simp
theorem eU_eq {s p q r t} (hs : 1-s/2 = 0) (a : mu s p < 13) (b : mu s q < 13) (c : mu s r < 13) (d : mu s t < 13) :
    ∫ y, ∫ x, (orb s p * orb s q) y * (orb s r * orb s t) x / ‖y-x‖ = eU s p q r t := by
  have J (a b c d) := Jr_i s a (oi s p) b (oi s q) c (oi s r) d (oi s t)
  --> J : ∀ (a b c d : ℕ), HC (fun z => fo s a (oi s p) z.1 * fo s b (oi s q) z.1 * (fo s c (oi s r) z.2 * fo s d (oi s t) z.2) * ↑(KK (1 - s / 2) (z.1 - z.2))) (Jr s a (oi s p) b (oi s q) c (oi s r) d (oi s t))
  have H := ((((((((J (mu s p) (12-mu s q) (12-mu s r) (mu s t)).re.add (J (mu s p) (12-mu s q) (mu s r) (12-mu s t)).re).add (J (mu s p) (mu s q) (12-mu s r) (12-mu s t)).re).add
    ((J (mu s p) (mu s q) (mu s r) (mu s t)).re.mul (-1))).add (J (12-mu s p) (mu s q) (mu s r) (mu s t)).im).add (J (mu s p) (12-mu s q) (mu s r) (mu s t)).im).add (J (mu s p) (mu s q) (12-mu s r) (mu s t)).im).add (J (mu s p) (mu s q) (mu s r) (12-mu s t)).im).mul (1/2)
  have K : HI (fun z => (orb s p * orb s q) z.1 * (orb s r * orb s t) z.2 / ‖z.1-z.2‖) (eU s p q r t) := H.eq (fun z => by
    --> z : Space × Space  ⊢ (long)
    simp only [fo_m, a, b, c, d, hs, KK, if_true, Pi.mul_apply, orb_eq, Complex.mul_re, Complex.mul_im, Complex.conj_re, Complex.conj_im, Complex.ofReal_re, Complex.ofReal_im]; ring) (by simp only [eU]; ring)
  exact (integral_prod _ K.1).symm.trans K.2
def DS (z I : ℕ) := (range 9).image (det z I)
theorem nin_eq (z I p) : nin z I p = if p ∈ DS z I then 0 else 1 := by
  rw [nin, ← ite_not]; /-> ⊢ (if ¬(∑ k ∈ range 9, if det z I k = p then 1 else 0) = 0 then 0 else 1) = if p ∈ DS z I then 0 else 1 -/ exact if_congr (by simp [DS]) rfl rfl
theorem sgn_eq (n) : sgn n = (-1)^n := by simp [sgn, neg_one_pow_eq_ite, Nat.even_iff]
structure Ok (z I M : ℕ) : Prop where
  sub : DS z I ⊆ range M
  inj : Set.InjOn (det z I) (range 9 : Finset ℕ)
variable {z I J M : ℕ}
theorem Ok.card (h : Ok z I M) : (DS z I).card = 9 := by rw [DS, card_image_of_injOn h.inj, card_range]
theorem Ok.sum (h : Ok z I M) {α : Type} [AddCommMonoid α] (f : ℕ → α) : ∑ k ∈ range 9, f (det z I k) = ∑ p ∈ DS z I, f p := (sum_image h.inj).symm
theorem Ok.ph (h : Ok z I M) (p) : phase p (DS z I) = (-1)^bel z I p := by
  rw [phase, bel, ← prod_pow_eq_pow_sum, DS, prod_image h.inj]; /-> ⊢ (∏ x ∈ range 9, if det z I x < p then -1 else 1) = ∏ i ∈ range 9, (-1) ^ if det z I i < p then 1 else 0 -/ simp
theorem Ok.ph2 (h : Ok z I M) {p} (hp : p ∈ DS z I) (r) : phase r ((DS z I).erase p) = (-1)^bel z I r * (-1)^(if p < r then 1 else 0) := by
  rw [← h.ph, phase, phase, ← prod_erase_mul _ _ hp]; /-> ⊢ (∏ q ∈ (DS z I).erase p, if q < r then -1 else 1) = ((∏ x ∈ (DS z I).erase p, if x < r then -1 else 1) * if p < r then -1 else 1) * (-1) ^ if p < r then 1 else 0 -/ split_ifs <;> simp
theorem Ok.mis (h : Ok z I M) (p r q t) : mis z I J p r q t = 0 ↔ ((DS z I).erase p).erase r ⊆ ((DS z J).erase q).erase t := by
  rw [Numerics.mis, h.sum fun x => if x ≠ p ∧ x ≠ r ∧ (nin z J x = 1 ∨ x = q ∨ x = t) then 1 else 0, sum_eq_zero_iff]
  --> ⊢ (∀ i ∈ DS z I, (if i ≠ p ∧ i ≠ r ∧ (nin z J i = 1 ∨ i = q ∨ i = t) then 1 else 0) = 0) ↔ …
  simp only [subset_iff, mem_erase, nin_eq]; /-> ⊢ (∀ i ∈ DS z I, (if i ≠ p ∧ i ≠ r ∧ ((if i ∈ DS z J then 0 else 1) = 1 ∨ i = q ∨ i = t) then 1 else 0) = 0) ↔ ∀ ⦃x : ℕ⦄, x ≠ r ∧ x ≠ p ∧ x ∈ DS z I → x ≠ t ∧ x ≠ q ∧ x ∈ DS z J -/ exact forall_congr' fun x => by grind
theorem Ok.dif (h : Ok z I M) (T : Finset ℕ) (k : ∀ x ∈ DS z I, x ∉ DS z J → x ∈ T) : dif z I J ≤ ∑ x ∈ T, nin z J x := by
  rw [Numerics.dif, h.sum]; /-> ⊢ ∑ p ∈ DS z I, nin z J p ≤ ∑ x ∈ T, nin z J x -/ exact sum_le_sum_of_ne_zero fun x a b => k x a (by simpa [nin_eq] using b)
theorem Ok.rs (h : Ok z I M) {f g : ℕ → ℝ} (a : ∀ p, p ∉ DS z I → f p = 0) (b : ∀ p ∈ DS z I, f p = g p) : ∑ p ∈ range M, f p = ∑ k ∈ range 9, g (det z I k) := by
  rw [h.sum, ← sum_subset h.sub fun p _ => a p]; /-> ⊢ ∑ x ∈ DS z I, f x = ∑ p ∈ DS z I, g p -/ exact sum_congr rfl b
theorem dotb {A B : Finset ℕ} (h : A ⊆ range M) (c : B.card ≤ A.card) : dot M (basis A) (basis B) = if A ⊆ B then 1 else 0 := by
  rw [dot_basis h, basis, Pi.single_apply]; /-> ⊢ (if A = B then 1 else 0) = if A ⊆ B then 1 else 0 -/ exact if_congr ⟨fun h => h.le, fun h => eq_of_subset_of_card_le h c⟩ rfl rfl
theorem iz {c : Prop} [Decidable c] {x : ℝ} (h : ¬c → x = 0) : (if c then x else 0) = x := by split_ifs with k; rfl; exact (h k).symm
theorem elem (a : Ok z I M) (b : Ok z J M) : element M (·%2) (7*(z+4)/3.375 - Eup z) (fun p q => hU z (p/2) (q/2)) (fun p q r t => eU (z+2) (p/2) (q/2) (r/2) (t/2)) (basis (DS z I)) (basis (DS z J)) = if dif z I J ≤ 2 then eH z I J else 0 := by
  have n1 (p) : nin z J p ≤ 1 := by rw [nin_eq]; /-> ⊢ (if p ∈ DS z J then 0 else 1) ≤ 1 -/ split_ifs <;> omega
  have z1 (p q) (h : ¬ dif z I J ≤ 1) : e1 z I J p q = 0 := by
    rw [e1, if_neg]; rintro ⟨_,m⟩; rw [a.mis] at m
    --> left✝ : p % 2 = q % 2;  m : ((DS z I).erase p).erase p ⊆ ((DS z J).erase q).erase q  ⊢ False
    exact h ((a.dif {p} fun x _ _ => by have := @m x; grind).trans (by simpa using n1 p))
  have z2 {p r q t} (h : e2 z I J p r q t ≠ 0) : (dif z I J ≤ nin z J p + nin z J r ∧ r ≠ p) ∧ p%2 = q%2 ∧ (q = p ∨ q = r ∨ nin z I q = 1) := by
    obtain ⟨e,_,n,_,m⟩ := (ite_ne_right_iff.1 h).1
    --> e : p % 2 = q % 2;  left✝¹ : r % 2 = t % 2;  n : r ≠ p;  left✝ : t ≠ q;  m : mis z I J p r q t = 0
    rw [a.mis] at m; clear h z1 n1
    --> m : ((DS z I).erase p).erase r ⊆ ((DS z J).erase q).erase t
    exact ⟨⟨(a.dif {p,r} fun x _ _ => by have := @m x; grind).trans (sum_pair n.symm).le, n⟩, e, by have := @m q; rw [nin_eq]; /-> this : q ∈ ((DS z I).erase p).erase r → q ∈ ((DS z J).erase q).erase t  ⊢ q = p ∨ q = r ∨ (if q ∈ DS z I then 0 else 1) = 1 -/ grind⟩
  have E3 (p r q) : e3 z I J p r q = _ := iz fun h => sum_eq_zero fun _ _ => of_not_not fun k => h (z2 k).2
  --> E3 : ∀ (p r q : ℕ), e3 z I J p r q = ∑ l ∈ range 9, e2 z I J p r q (det z J l)
  have E4 (p r) : e4 z I J (dif z I J) p r = _ := iz fun h => sum_eq_zero fun _ _ => (E3 ..).trans <| sum_eq_zero fun _ _ => of_not_not fun k => h (z2 k).1
  --> E4 : ∀ (p r : ℕ), e4 z I J (dif z I J) p r = ∑ l ∈ range 9, e3 z I J p r (det z J l)
  have E5 (p) : e5 z I J (dif z I J) p = _ := iz fun h => sum_eq_zero fun l _ => if_neg (by have := n1 (det z I l); /-> p : ℕ;  h : ¬dif z I J ≤ nin z J p + 1;  l : ℕ;  x✝ : l ∈ range 9;  this : nin z J (det z I l) ≤ 1  ⊢ ¬(dif z I J ≤ nin z J p + nin z J (det z I l) ∧ det z I l ≠ p) -/ omega)
  --> E5 : ∀ (p : ℕ), e5 z I J (dif z I J) p = ∑ l ∈ range 9, e4 z I J (dif z I J) p (det z I l)
  have Z (h : ¬ dif z I J ≤ 2) : eH z I J = 0 := by
    have this (p : ℕ) : e5 z I J (dif z I J) p = 0 := if_neg (by have := n1 p; /-> p : ℕ;  this : nin z J p ≤ 1  ⊢ ¬dif z I J ≤ nin z J p + 1 -/ omega)
    simp only [eH, this]; rw [if_neg (by omega), if_neg (by omega)]; /-> ⊢ 0 + 0 + (∑ x ∈ range 9, 0) / 2 = 0 -/ simp
  rw [iz Z]
  --> ⊢ … = eH z I J
  simp only [eH, CI.element]
  refine congrArg₂ (·+·) (congrArg₂ (·+·) ?_ ?_) (congrArg (·/2) ?_)
  --> ⊢ (7 * (↑z + 4) / 3.375 - Eup z) * ((dot M) (basis (DS z I))) (basis (DS z J)) = if dif z I J = 0 then 7 * (↑z + 4) / 3.375 - Eup z else 0
  · rw [dotb a.sub (by rw [a.card,b.card]), mul_ite, mul_one, mul_zero]
    --> ⊢ (if DS z I ⊆ DS z J then 7 * (↑z + 4) / 3.375 - Eup z else 0) = …
    refine if_congr ?_ rfl rfl
    --> ⊢ DS z I ⊆ DS z J ↔ dif z I J = 0
    rw [dif, a.sum]; /-> ⊢ DS z I ⊆ DS z J ↔ ∑ p ∈ DS z I, nin z J p = 0 -/ simp [nin_eq, subset_iff]
  --> ⊢ ∑ x ∈ range M, ∑ x_1 ∈ range M, (if x % 2 = x_1 % 2 then hU z (x / 2) (x_1 / 2) else 0) * ((dot M) ((ann x) (basis (DS z I)))) ((ann x_1) (basis (DS z J))) = if dif z I J ≤ 1 then ∑ k ∈ range 9, ∑ l ∈ range 9, e1 z I J (det z I k) (det z J l) else 0
  · rw [iz fun h => by simp [z1 _ _ h]]
    --> ⊢ ∑ x ∈ range M, ∑ x_1 ∈ range M, (if x % 2 = x_1 % 2 then hU z (x / 2) (x_1 / 2) else 0) * ((dot M) ((ann x) (basis (DS z I)))) ((ann x_1) (basis (DS z J))) = ∑ k ∈ range 9, ∑ l ∈ range 9, e1 z I J (det z I k) (det z J l)
    refine a.rs (g := fun p => ∑ l ∈ range 9, e1 z I J p (det z J l)) (fun p h => by simp [ann_basis, h]) fun p hp => b.rs (fun p h => by simp [ann_basis, h]) fun q hq => ?_
    --> p : ℕ;  hp : p ∈ DS z I;  q : ℕ;  hq : q ∈ DS z J
    --> ⊢ (if p % 2 = q % 2 then hU z (p / 2) (q / 2) else 0) * ((dot M) ((ann p) (basis (DS z I)))) ((ann q) (basis (DS z J))) = e1 z I J p q
    simp only [ann_basis, hp, hq, if_true, map_smul, LinearMap.smul_apply, smul_eq_mul, e1, a.mis, erase_idem, a.ph, b.ph, sgn_eq, ite_and]
    --> ⊢ … * ((-1) ^ bel z J q * ((-1) ^ bel z I p * ((dot M) (basis ((DS z I).erase p))) (basis ((DS z J).erase q)))) = if p % 2 = q % 2 then if (DS z I).erase p ⊆ (DS z J).erase q then (-1) ^ (bel z I p + bel z J q) * hU z (p / 2) (q / 2) else 0 else 0
    rw [dotb ((erase_subset _ _).trans a.sub) (by simp [hp,hq,a.card,b.card])]; /-> ⊢ … * ((-1) ^ bel z J q * ((-1) ^ bel z I p * if (DS z I).erase p ⊆ (DS z J).erase q then 1 else 0)) = … -/ split_ifs <;> ring
  --> ⊢ ∑ x ∈ range M, ∑ x_1 ∈ range M, ∑ x_2 ∈ range M, ∑ x_3 ∈ range M, (if x % 2 = x_1 % 2 ∧ x_2 % 2 = x_3 % 2 then eU (z + 2) (x / 2) (x_1 / 2) (x_2 / 2) (x_3 / 2) else 0) * ((dot M) ((ann x_2) ((ann x) (basis (DS z I))))) ((ann x_3) ((ann x_1) (basis (DS z J)))) = ∑ k ∈ range 9, e5 z I J (dif z I J) (det z I k)
  · refine a.rs (fun p h => by simp [ann_basis, h]) fun p hp => ?_
    --> p : ℕ;  hp : p ∈ DS z I
    --> ⊢ ∑ x ∈ range M, ∑ x_1 ∈ range M, ∑ x_2 ∈ range M, (if p % 2 = x % 2 ∧ x_1 % 2 = x_2 % 2 then eU (z + 2) (p / 2) (x / 2) (x_1 / 2) (x_2 / 2) else 0) * ((dot M) ((ann x_1) ((ann p) (basis (DS z I))))) ((ann x_2) ((ann x) (basis (DS z J)))) = e5 z I J (dif z I J) p
    rw [E5, sum_comm]; refine a.rs (fun r h => by simp [ann_basis, h, hp]) fun r hr => ?_
    --> r : ℕ;  hr : r ∈ DS z I
    --> ⊢ ∑ x ∈ range M, ∑ x_1 ∈ range M, (if p % 2 = x % 2 ∧ r % 2 = x_1 % 2 then eU (z + 2) (p / 2) (x / 2) (r / 2) (x_1 / 2) else 0) * ((dot M) ((ann r) ((ann p) (basis (DS z I))))) ((ann x_1) ((ann x) (basis (DS z J)))) = e4 z I J (dif z I J) p r
    rw [E4]; refine b.rs (fun p h => by simp [ann_basis, h]) fun q hq => ?_
    --> q : ℕ;  hq : q ∈ DS z J
    --> ⊢ ∑ x ∈ range M, (if p % 2 = q % 2 ∧ r % 2 = x % 2 then eU (z + 2) (p / 2) (q / 2) (r / 2) (x / 2) else 0) * … ((ann x) ((ann q) (basis (DS z J)))) = e3 z I J p r q
    rw [E3]; refine b.rs (fun p h => by simp [ann_basis, h, hq]) fun t ht => ?_
    --> t : ℕ;  ht : t ∈ DS z J
    --> ⊢ (if p % 2 = q % 2 ∧ r % 2 = t % 2 then eU (z + 2) (p / 2) (q / 2) (r / 2) (t / 2) else 0) * … ((ann t) ((ann q) (basis (DS z J)))) = e2 z I J p r q t
    by_cases x : r = p
    --> x : r = p
    · simp [ann_basis, hp, x, e2]
    --> x : ¬r = p
    by_cases y : t = q
    --> y : t = q
    · simp [ann_basis, hq, y, e2]
    --> y : ¬t = q
    simp only [ann_basis, hp, hq, hr, ht, mem_erase, ne_eq, x, y, not_false_eq_true, if_true, map_smul, LinearMap.smul_apply, smul_eq_mul, e2, a.mis, a.ph, b.ph, a.ph2 hp, b.ph2 hq, sgn_eq, ite_and]
    rw [dotb ((erase_subset _ _).trans ((erase_subset _ _).trans a.sub)) (by simp [hp,hq,hr,ht,x,y,a.card,b.card])]; split_ifs <;> ring
theorem upper (e : Er.Facts) (h : Up.Facts) (hz : z < 2) : (molecule 9 5 (nuc (z+4))).groundEnergy < Eup z := by
  have O := CI.SpinOrbitals.interleave (φ := fun _ => orb (z+2)) fun _ _ => orb_o e (by omega)
  --> O : CI.SpinOrbitals (2 * nn (z + 2)) (fun x => x % 2) fun p => orb (z + 2) (p / 2)
  have ok (I) (hI : I ∈ range (nd z)) : Ok z I (2*nn (z+2)) := by
    have := (h.1 z hz I (mem_range.1 hI)).1
    --> this : ∀ k < 9, det z I k < 2 * nn (z + 2) ∧ ∀ l < 9, k = l ∨ det z I k ≠ det z I l
    exact ⟨image_subset_iff.2 fun k hk => mem_range.2 (this k (mem_range.1 hk)).1, fun k hk l hl => ((this k (mem_range.1 hk)).2 l (mem_range.1 hl)).neg_resolve_right⟩
  have S : ∑ I ∈ range (nd z), cv z I • basis (DS z I) ∈ sector (2*nn (z+2)) (·%2) 5 4 := Submodule.sum_mem _ fun I hI => Submodule.smul_mem _ _ (basis_mem ⟨(ok I hI).sub, (ok I hI).card, by
    --> I : ℕ;  hI : I ∈ range (nd z)  ⊢ #({p ∈ DS z I | p % 2 = 0}) = 5 ∧ #({p ∈ DS z I | p % 2 = 1}) = 4
    simp only [card_filter, ← (ok I hI).sum]; /-> ⊢ (∑ k ∈ range 9, if det z I k % 2 = 0 then 1 else 0) = 5 ∧ (∑ k ∈ range 9, if det z I k % 2 = 1 then 1 else 0) = 4 -/ exact (h.1 z hz I (mem_range.1 hI)).2⟩)
  refine (regular_molecule _ _ _).groundEnergy_lt ((smoothable_pauli 5).admits (trial_wave (v := ∑ I ∈ range (nd z), cv z I • basis (DS z I)) O) pauli_wave) ?_
  --> ⊢ (molecule 9 5 (nuc (↑z + 4))).energy (wave 9 5 (2 * nn (z + 2)) (fun x => x % 2) (fun p => orb (z + 2) (p / 2)) (∑ I ∈ range (nd z), cv z I • basis (DS z I))) < Eup z * ∫ (x : Config 9), wave 9 5 (2 * nn (z + 2)) (fun x => x % 2) (fun p => orb (z + 2) (p / 2)) (∑ I ∈ range (nd z), cv z I • basis (DS z I)) x ^ 2
  simp only [sq]; rw [← form_self, element_wave (elements_molecule _ _ _) O rfl S S, overlap_wave O rfl S S, ← sub_neg]
  refine lt_of_eq_of_lt ?_ (h.2.1 z hz)
  have V : (fun y => -((nuc (z+4)).map fun n => n.1 / ‖y - n.2‖).sum) = vv (z+4) := by ext y; /-> y : Space  ⊢ -(List.map (fun n => n.1 / ‖y - n.2‖) (nuc (↑z + 4))).sum = vv (↑z + 4) y -/ simp [nuc, vv]
  refine Eq.trans ?_ ((element_sum (M := 2*nn (z+2)) (spin := (·%2)) (c := 7*(z+4)/3.375 - Eup z) (h := fun p q => hU z (p/2) (q/2)) (g := fun p q r t => eU (z+2) (p/2) (q/2) (r/2) (t/2)) (range (nd z)) (cv z) (cv z) (fun I => basis (DS z I)) fun I => basis (DS z I)).trans ?_)
  · have m {p} (h : p ∈ range (2*nn (z+2))) : mu (z+2) (p/2) < 13 := mu13 e (by omega) (by rw [mem_range] at h; /-> p : ℕ;  h : p < 2 * nn (z + 2)  ⊢ p / 2 < nn (z + 2) -/ omega)
    simp only [CI.element, V, hU_eq, nuc_r]
    refine (fun {a b c d x y : ℝ} (h : x = y) => show a*b+c+x/2-d*b = (a-d)*b+c+y/2 by rw [h]; ring) ?_
    exact sum_congr rfl fun p hp => sum_congr rfl fun q hq => sum_congr rfl fun r hr => sum_congr rfl fun t ht => by rw [eU_eq (by omega) (m hp) (m hq) (m hr) (m ht)]
  --> ⊢ ∑ i ∈ range (nd z), ∑ j ∈ range (nd z), cv z i * element (2 * nn (z + 2)) (fun x => x % 2) (7 * (↑z + 4) / 3.375 - Eup z) (fun p q => hU z (p / 2) (q / 2)) (fun p q r t => eU (z + 2) (p / 2) (q / 2) (r / 2) (t / 2)) (basis (DS z i)) (basis (DS z j)) * cv z j = eT z
  · exact sum_congr rfl fun I a => sum_congr rfl fun J b => by rw [elem (ok I a) (ok J b)]; /-> I : ℕ;  a : I ∈ range (nd z);  J : ℕ;  b : J ∈ range (nd z)  ⊢ (cv z I * if dif z I J ≤ 2 then eH z I J else 0) * cv z J = if dif z I J ≤ 2 then cv z I * eH z I J * cv z J else 0 -/ simp
end W
end
end

-- Module Fin
def Fin.Facts : Prop :=
  (((-(9.05834 : ℝ)) ≤ ((Numerics.«Elo» (1 : ℕ)) - (Numerics.«Eup» (0 : ℕ)))) ∧ (((Numerics.«Eup» (1 : ℕ)) - (Numerics.«Elo» (0 : ℕ))) ≤ (-(8.40464 : ℝ)))) ∧
  True
section

end

-- Module Main
theorem Facts.Er (h : _root_.Facts) : Er.Facts :=
  ⟨h.1, h.2.1, trivial⟩
theorem Facts.On (h : _root_.Facts) : On.Facts :=
  ⟨h.2.2.1, h.2.2.2.1, trivial⟩
theorem Facts.Lo (h : _root_.Facts) : Lo.Facts := …  -- left out, as it's much like another proof
theorem Facts.Up (h : _root_.Facts) : Up.Facts :=
  ⟨h.2.2.2.2.2.2.2.2.2.2.2.2.1, h.2.2.2.2.2.2.2.2.2.2.2.2.2.1, trivial⟩
theorem Facts.Fin (h : _root_.Facts) : Fin.Facts :=
  ⟨h.2.2.2.2.2.2.2.2.2.2.2.2.2.2.1, trivial⟩
section
theorem main : Facts → Claim (-9.05834) ∧ ¬Claim (-8.40464) := fun h => by
  --> ⊢ Claim (-9.05834) ∧ ¬Claim (-8.40464)
  have a := W.lower (s := 0) h.Er h.On h.Lo (by omega)
  --> a : Numerics.Elo 0 ≤ (molecule 9 5 (W.nuc (↑0 + 4))).groundEnergy
  have b := W.lower (s := 1) h.Er h.On h.Lo (by omega)
  --> b : Numerics.Elo 1 ≤ (molecule 9 5 (W.nuc (↑1 + 4))).groundEnergy
  have c := W.upper (z := 0) h.Er h.Up (by omega)
  --> c : (molecule 9 5 (W.nuc (↑0 + 4))).groundEnergy < Numerics.Eup 0
  have d := W.upper (z := 1) h.Er h.Up (by omega)
  --> d : (molecule 9 5 (W.nuc (↑1 + 4))).groundEnergy < Numerics.Eup 1
  have e : W.nuc ((0:ℕ)+4) = nuclei := by rw [Nat.cast_zero, zero_add]; /-> ⊢ W.nuc 4 = nuclei -/ rfl
  have f : W.nuc ((1:ℕ)+4) = changed := by rw [show ((1:ℕ):ℝ)+4 = 5 by norm_num]; /-> ⊢ W.nuc 5 = changed -/ rfl
  rw [e] at a c; rw [f] at b d
  --> a : Numerics.Elo 0 ≤ (molecule 9 5 nuclei).groundEnergy
  --> b : Numerics.Elo 1 ≤ (molecule 9 5 changed).groundEnergy
  --> c : (molecule 9 5 nuclei).groundEnergy < Numerics.Eup 0
  --> d : (molecule 9 5 changed).groundEnergy < Numerics.Eup 1
  obtain ⟨x,y⟩ := h.Fin.1
  --> x : -9.05834 ≤ Numerics.Elo 1 - Numerics.Eup 0;  y : Numerics.Eup 1 - Numerics.Elo 0 ≤ -8.40464
  unfold Claim quantity
  --> ⊢ -9.05834 ≤ (molecule 9 5 changed).groundEnergy - (molecule 9 5 nuclei).groundEnergy ∧ ¬-8.40464 ≤ (molecule 9 5 changed).groundEnergy - (molecule 9 5 nuclei).groundEnergy
  exact ⟨by linarith, by intro; /-> a✝ : -8.40464 ≤ (molecule 9 5 changed).groundEnergy - (molecule 9 5 nuclei).groundEnergy  ⊢ False -/ linarith⟩
end
```
